# Energy of the face-centred cubic cluster Ne₁₃: bounds proved in Lean

## Problem

I want rigorous lower and upper bounds on the ground-state energy of the face-centred cubic cluster Ne₁₃, in hartree. It has 130 electrons, whose total spin is free. The Hamiltonian is the nonrelativistic Coulomb one, with fixed point nuclei, and the energy includes their repulsion. The Lean file below gives their positions in bohr.

## Result

The exact value is between -1686.787925 and -1673.503373. The bounds differ by 0.79% of the size of the lower one.

## The claim in Lean 4

```lean
import Mathlib

open MeasureTheory

abbrev Space := EuclideanSpace ℝ (Fin 3)

/-- `N` quantum particles: their masses, their potential energy, and a condition on their wave function. -/
structure Particles (N : ℕ) where
  mass : Fin N → ℝ
  potential : (Fin N → Space) → ℝ
  Allowed : ((Fin N → Space) → ℝ) → Prop

def Particles.IsState {N : ℕ} (S : Particles N) (ψ : (Fin N → Space) → ℝ) : Prop :=
  ContDiff ℝ (⊤ : ℕ∞) ψ ∧ HasCompactSupport ψ ∧ S.Allowed ψ ∧ ∫ x, ψ x ^ 2 = 1

noncomputable def kinetic {N : ℕ} (mass : Fin N → ℝ) (ψ : (Fin N → Space) → ℝ)
    (x : Fin N → Space) : ℝ :=
  ∑ i, ∑ k, fderiv ℝ ψ x (Pi.single i (EuclideanSpace.single k 1)) ^ 2 / (2 * mass i)

noncomputable def Particles.energy {N : ℕ} (S : Particles N) (ψ : (Fin N → Space) → ℝ) : ℝ :=
  ∫ x, (kinetic S.mass ψ x + S.potential x * ψ x ^ 2)

noncomputable def Particles.groundEnergy {N : ℕ} (S : Particles N) : ℝ :=
  sInf (S.energy '' {ψ | S.IsState ψ})

/-- The Pauli principle for electrons, of which the first `up` have spin up and the rest spin down. -/
def Pauli {N : ℕ} (up : ℕ) (ψ : (Fin N → Space) → ℝ) : Prop :=
  ∀ i j : Fin N, i ≠ j → (i.val < up ↔ j.val < up) → ∀ x, ψ (x ∘ Equiv.swap i j) = -ψ x

/-- The Coulomb energy of electrons at `x`, among nuclei given as (charge, position). -/
noncomputable def coulomb {N : ℕ} (nuclei : List (ℝ × Space)) (x : Fin N → Space) : ℝ :=
  ∑ i, ((∑ j ∈ Finset.Iio i, 1 / ‖x i - x j‖) - (nuclei.map fun n => n.1 / ‖x i - n.2‖).sum)

/-- The Coulomb repulsion of the nuclei, with each pair counted once. -/
noncomputable def nuclearRepulsion : List (ℝ × Space) → ℝ
  | [] => 0
  | n :: rest => (rest.map fun m => n.1 * m.1 / ‖n.2 - m.2‖).sum + nuclearRepulsion rest

/-- `N` electrons, `up` of them with spin up, among fixed nuclei. -/
noncomputable def molecule (N up : ℕ) (nuclei : List (ℝ × Space)) : Particles N where
  mass _ := 1
  potential x := coulomb nuclei x + nuclearRepulsion nuclei
  Allowed := Pauli up

/-- The same particles, with a further condition on their wave function. -/
def Particles.restrict {N : ℕ} (S : Particles N) (P : ((Fin N → Space) → ℝ) → Prop) : Particles N :=
  { S with Allowed := fun ψ => S.Allowed ψ ∧ P ψ }

/-- The same particles, with `V` added to their potential energy. -/
def Particles.perturb {N : ℕ} (S : Particles N) (V : (Fin N → Space) → ℝ) : Particles N :=
  { S with potential := fun x => S.potential x + V x }

/-- The energy levels, by the min-max principle. They are counted from 0, with multiplicity. -/
noncomputable def Particles.level {N : ℕ} (S : Particles N) (k : ℕ) : ℝ :=
  sInf {E | ∃ ψ : Fin (k + 1) → (Fin N → Space) → ℝ, ∀ c : Fin (k + 1) → ℝ, ∑ a, c a ^ 2 = 1 →
    S.IsState (∑ a, c a • ψ a) ∧ S.energy (∑ a, c a • ψ a) ≤ E}

noncomputable def mean {N : ℕ} (f ψ : (Fin N → Space) → ℝ) : ℝ :=
  ∫ x, f x * ψ x ^ 2

/-- The value of `A` in the ground state, or its least value if there are several: the lower limit of
`A ψ` as the energy of `ψ` tends to the lowest. -/
noncomputable def Particles.groundValue {N : ℕ} (S : Particles N) (A : ((Fin N → Space) → ℝ) → ℝ) : ℝ :=
  sSup {a | ∃ ε > 0, ∀ ψ, S.IsState ψ → S.energy ψ ≤ S.groundEnergy + ε → a ≤ A ψ}

noncomputable def nuclei : List (ℝ × Space) :=
  [(10, !₂[0, 4.172, -4.172]), (10, !₂[4.172, 4.172, 0]), (10, !₂[-4.172, 4.172, 0]),
   (10, !₂[0, 4.172, 4.172]), (10, !₂[4.172, 0, -4.172]), (10, !₂[-4.172, 0, -4.172]),
   (10, !₂[0, -4.172, -4.172]), (10, !₂[4.172, 0, 4.172]), (10, !₂[4.172, -4.172, 0]),
   (10, !₂[0, 0, 0]), (10, !₂[-4.172, 0, 4.172]), (10, !₂[-4.172, -4.172, 0]),
   (10, !₂[0, -4.172, 4.172])]

noncomputable def quantity : ℝ :=
  (molecule 130 65 nuclei).groundEnergy

def Claim (bound : ℝ) : Prop :=
  bound ≤ quantity
```

## Numerical facts

These assertions were checked in ball arithmetic. The proof assumes them, as the proposition `Facts` about exact real numbers, with their definitions in the namespace `Numerics`. A body of `...` stands for an array in the certificate.

```python
# Left out here: 106 repetitive lines, which define qm_cell, qm_below_gaussian, qm_below_shell, qm_below_soft, qm_below_power, qm_below_poles, qm_choices, qm_swap, qm_perms, qm_perm, qm_perm_sign, qm_gauss_derivative and more.

def yp(a: Nat, k: Nat) -> Nat:
    return (((((5120008192 if a < 1 else (5120008200 if a < 2 else 5120008256)) if a < 3 else (5120008193 if a < 4 else (5120049161 if a < 5 else 5120024648))) if a < 6 else (((5119995906 if k < 1 else (5119995920 if k < 2 else 5120008320)) if a < 7 else (5120024641 if a < 8 else (5120024578 if k < 1 else 5119975440))) if a < 9 else ((5120368650 if k < 1 else 5119877144) if a < 10 else (5120245833 if a < 11 else (5119987722 if k < 1 else (5119987736 if k < 2 else 5120049288)))))) if a < 12 else ((((5119987778 if k < 1 else (5119987792 if k < 2 else 5120008384)) if a < 13 else ((5119987715 if k … (4078 more characters)
def yt(a: Nat) -> Nat:
    return (((((1 if a < 1 else (1 if a < 2 else 1)) if a < 3 else (1 if a < 4 else (1 if a < 5 else 1))) if a < 6 else ((3 if a < 7 else (1 if a < 8 else 2)) if a < 9 else (2 if a < 10 else (1 if a < 11 else 3)))) if a < 12 else (((3 if a < 13 else (3 if a < 14 else 2)) if a < 15 else (2 if a < 16 else (2 if a < 17 else 2))) if a < 18 else ((3 if a < 19 else (3 if a < 20 else 6)) if a < 21 else (3 if a < 22 else (4 if a < 23 else 2))))) if a < 24 else ((((3 if a < 25 else (3 if a < 26 else 2)) if a < 27 else (5 if a < 28 else (3 if a < 29 else 6))) if a < 30 else ((6 if a < 31 else (6 if a < 32 else 4)) if a < 33 else (5 if a < 34 else (3 if a < 35 else 3)))) if a < 36 else (((3 if a < 37 else (3 if a < 38 else 4)) if a < 39 else (5 if a < 40 else (6 if a < 41 else 6))) if a < 42 else ((10 if a < 43 else (6 if a < 44 else 8)) if a < 45 else ((5 if a < 46 else 7) if a < 47 else (3 if a < 48 else 4))))))
def yl(a: Nat) -> Nat:
    return 0 if a < 1 else 1 if a < 4 else 2 if a < 9 else 3 if a < 16 else 4 if a < 25 else 5 if a < 36 else 6
def ynorm(l: Nat, m: Nat) -> Real:
    return sqrt((2 * real(l) + 1) * factorial(l - m) / ((real(4) if m == 0 else real(2)) * pi * factorial(l + m)))
def ym(a: Nat) -> Nat:
    return (a - yl(a) * (yl(a) + 1)) + (yl(a) * (yl(a) + 1) - a)
def yq(a: Nat, k: Nat) -> Real:
    return (real(yp(a, k) // 512) - 10000000) / 16
@table(49, 12)
def yc(a: Nat, k: Nat) -> Real:
    return ynorm(yl(a), ym(a)) * yq(a, k)
@table(49, 12, 3)
def ye(a: Nat, k: Nat, x: Nat) -> Nat:
    return yp(a, k) // 8 ** x % 8

@table(40)
def mom(k: Nat) -> Real:
    return sqrt(pi) if k == 0 else 0 if k == 1 else real(k - 1) / 2 * mom(k - 2)
@table(13, 13)
def mq(j: Nat, n: Nat) -> Real:
    return choose(j, n) * mom(j - n)
@table(49, 49, 13, 13, 13)
def angP(a: Nat, b: Nat, x: Nat, y: Nat, z: Nat) -> Real:
    return sum(yc(a, k) * yc(b, l) * (mom(ye(a, k, 0) + ye(b, l, 0) + x) * mom(ye(a, k, 1) + ye(b, l, 1) + y) * mom(ye(a, k, 2) + ye(b, l, 2) + z)) for k in range(yt(a)) for l in range(yt(b)))
@table(49, 49, 13, 13, 13)
def angQ(a: Nat, b: Nat, x: Nat, y: Nat, z: Nat) -> Real:
    return sum(yc(a, k) * yc(b, l) * (mq(ye(a, k, 0) + ye(b, l, 0), x) * mq(ye(a, k, 1) + ye(b, l, 1), y) * mq(ye(a, k, 2) + ye(b, l, 2), z)) for k in range(yt(a)) for l in range(yt(b)))
def angA(a: Nat, b: Nat, c: Nat, d: Nat, n: Nat) -> Real:
    return sum(angP(a, c, i, j, n - i - j) * angQ(b, d, i, j, n - i - j) for i in range(n + 1) for j in range(n - i + 1))
def ku(p: Real, q: Real, a: Real, b: Real) -> Real:
    return 1 / sqrt(p + a - b - (a + b) ** 2 / (q + a - b))
def kv(q: Real, a: Real, b: Real) -> Real:
    return 1 / sqrt(q + a - b)
# The integral of s^k exp(-a s^2) from r to infinity.
def tailJ(k: Nat, a: Real, r: Real) -> Real:
    return sqrt(pi / a) / 2 * (1 - erf(sqrt(a) * r)) if k == 0 else exp(-a * r ** 2) / (2 * a) if k == 1 else (r ** (k - 1) * exp(-a * r ** 2) + real(k - 1) * tailJ(k - 2, a, r)) / (2 * a)

def sl(s: Nat) -> Nat: ...
def sal(s: Nat) -> Real: ...
def snr(s: Nat) -> Real: ...
def oneX(s: Nat, t: Nat) -> Real: ...
assert all(sl(s) < 7 and 0.31 < sal(s) for s in range(47))

def cgd(k: Nat, b: Nat, M: Nat, x: Nat, y: Nat) -> Real: ...
def inl(b: Nat, l: Nat, k: Nat) -> Nat: ...
def sgl(b: Nat, l: Nat, k: Nat) -> Real: ...
def nb(b: Nat) -> Nat: ...
def pos(b: Nat, s: Nat, t: Nat) -> Nat: ...
def ps(b: Nat, i: Nat) -> Nat: ...
def pt(b: Nat, i: Nat) -> Nat: ...
def dm(b: Nat) -> Nat:
    return 2 * (b // 2) + 1
@table(26, 25, 49, 49)
def CG(b: Nat, M: Nat, x: Nat, y: Nat) -> Real:
    return cgd(0, b, M, x, y) + cgd(1, b, M, x, y) + cgd(2, b, M, x, y)
def TT(b: Nat, x: Nat, y: Nat, z: Nat, w: Nat) -> Real:
    return sum(CG(b, M, x, y) * CG(b, M, z, w) for M in range(dm(b))) if inl(b, yl(x), yl(y)) == 1 and inl(b, yl(z), yl(w)) == 1 else 0
@table(47, 47)
def Sr(s: Nat, t: Nat) -> Real:
    return snr(s) * snr(t) * tailJ(2 * sl(s) + 2, sal(s) + sal(t), 0) if sl(s) == sl(t) else 0
@table(26, 26, 7, 7, 7, 7)
def xc(b: Nat, c: Nat, l1: Nat, l2: Nat, l3: Nat, l4: Nat) -> Real:
    return sum(0 if CG(c, 0, l1 * l1 + m1, l2 * l2 + m2) == 0 else CG(c, 0, l1 * l1 + m1, l2 * l2 + m2) * sum(0 if CG(c, 0, l3 * l3 + m3, l4 * l4 + m4) == 0 else CG(c, 0, l3 * l3 + m3, l4 * l4 + m4) * TT(b, l1 * l1 + m1, l3 * l3 + m3, l4 * l4 + m4, l2 * l2 + m2) for m3 in range(2 * l3 + 1) for m4 in range(2 * l4 + 1)) for m1 in range(2 * l1 + 1) for m2 in range(2 * l2 + 1)) if inl(b, l1, l3) == 1 and inl(b, l4, l2) == 1 and inl(c, l3, l4) == 1 else 0
def xerr(x: Nat, y: Nat, z: Nat, w: Nat) -> Real:
    @table(26)
    def tv(c: Nat) -> Real:
        return TT(c, x, y, z, w)
    return sum(abs(TT(b, x, z, w, y) - sum(xc(b, c, yl(x), yl(y), yl(z), yl(w)) * tv(c) for c in range(26))) if inl(b, yl(x), yl(z)) == 1 and inl(b, yl(w), yl(y)) == 1 else 0 for b in range(26))
@table(26, 49, 49, 7)
def Ttr(b: Nat, x: Nat, z: Nat, l: Nat) -> Real:
    return sum(TT(b, x, l * l + m, z, l * l + m) for m in range(2 * l + 1))
assert all((inl(b, yl(x), yl(y)) == 1 or CG(b, M, x, y) == 0) and CG(b, M, y, x) == sgl(b, yl(x), yl(y)) * CG(b, M, x, y) for b in range(26) for M in range(25) for x in range(49) for y in range(49))
assert all(xerr(x, y, z, w) <= 1e-32 for x in range(49) for y in range(49) for z in range(49) for w in range(49))
assert all(abs(Ttr(b, x, z, l) - (Ttr(b, yl(x) * yl(x), yl(x) * yl(x), l) if x == z else 0)) <= 1e-32 for b in range(26) for x in range(49) for z in range(49) for l in range(7))
assert all(abs(Sr(s, t)) <= 1 for s in range(47) for t in range(47))
assert all(nb(b) <= 1500 and all(ps(b, i) < 47 and pt(b, i) < 47 and pos(b, ps(b, i), pt(b, i)) == i for i in range(nb(b))) for b in range(26))
assert all(not inl(b, sl(s), sl(t)) == 1 or (pos(b, s, t) < nb(b) and ps(b, pos(b, s, t)) == s and pt(b, pos(b, s, t)) == t) for b in range(26) for s in range(47) for t in range(47))
assert all(CG(0, 0, x, y) == (CG(0, 0, yl(x) * yl(x), yl(x) * yl(x)) if x == y else 0) for x in range(49) for y in range(49))

def nmax() -> Nat: ...
def nrow() -> Nat: ...
def rowo(b: Nat) -> Nat: ...
def rowb(j: Nat) -> Nat: ...
def rk(k: Nat, b: Nat) -> Nat: ...
def fo(k: Nat, j: Nat) -> Nat: ...
def fn(k: Nat, j: Nat) -> Nat: ...
def fs(k: Nat, j: Nat) -> Real: ...
def fd(j: Nat) -> Nat: ...
def so(l: Nat) -> Nat: ...
def oU(s: Nat, t: Nat) -> Real: ...
def bord(r: Nat) -> Real: ...
def holeH(s: Nat, t: Nat) -> Real: ...
def fraw(k: Nat, j: Nat, r: Nat) -> Real:
    return (real(fd(fo(k, j) + r)) - 8388608) * fs(k, j) if r < fn(k, j) else 0
@table(3, nrow(), nmax())
def Frow(k: Nat, j: Nat, r: Nat) -> Real:
    b = rowb(j)
    s = ps(b, j - rowo(b))
    t = pt(b, j - rowo(b))
    return sum(oU(s, so(sl(s)) + u) * sum(oU(t, so(sl(t)) + v) * fraw(k, rowo(b) + pos(b, so(sl(s)) + u, so(sl(t)) + v), r) for v in range(so(sl(t) + 1) - so(sl(t)))) for u in range(so(sl(s) + 1) - so(sl(s)))) if r < rk(k, b) else 0
@table(3, 26, nmax(), nmax())
def Zt(k: Nat, b: Nat, i: Nat, j: Nat) -> Real:
    return sum(Frow(k, rowo(b) + i, r) * Frow(k, rowo(b) + j, r) for r in range(rk(k, b))) if i < nb(b) and j <= i else 0
def ZZ(k: Nat, b: Nat, s: Nat, t: Nat, u: Nat, v: Nat) -> Real:
    return Zt(k, b, max(pos(b, s, t), pos(b, u, v)), min(pos(b, s, t), pos(b, u, v))) if inl(b, sl(s), sl(t)) == 1 and inl(b, sl(u), sl(v)) == 1 else 0
def crZ(k: Nat, b: Nat, s: Nat, t: Nat, u: Nat, v: Nat) -> Real:
    return sum(ZZ(k, c, s, u, v, t) * xc(c, b, sl(s), sl(t), sl(u), sl(v)) if inl(c, sl(s), sl(u)) == 1 and inl(c, sl(v), sl(t)) == 1 else 0 for c in range(26))
def Z0(b: Nat, s: Nat, t: Nat, u: Nat, v: Nat) -> Real:
    return ZZ(0, b, s, t, u, v) + crZ(1, b, s, t, u, v) - crZ(2, b, s, t, u, v) - 2 * (sgl(b, sl(u), sl(v)) * crZ(2, b, s, t, v, u))
def ZP(b: Nat, s: Nat, t: Nat, u: Nat, v: Nat) -> Real:
    return Z0(b, s, t, u, v) + sgl(b, sl(u), sl(v)) * (sgl(b, sl(s), sl(t)) * Z0(b, t, s, v, u))
def ZE(b: Nat, s: Nat, t: Nat, u: Nat, v: Nat) -> Real:
    return ZZ(0, b, s, t, u, v) + sgl(b, sl(u), sl(v)) * (sgl(b, sl(s), sl(t)) * ZZ(0, b, t, s, v, u))
def ZQ(b: Nat, s: Nat, t: Nat, u: Nat, v: Nat) -> Real:
    return 2 * ZE(b, s, t, u, v) - sgl(b, sl(u), sl(v)) * ZE(b, s, t, v, u)
@table(47, 47)
def KQ(s: Nat, u: Nat) -> Real:
    return sum(Sr(t, v) * sum(ZQ(b, s, t, u, v) * Ttr(b, sl(s) * sl(s), sl(s) * sl(s), sl(t)) for b in range(26)) for t in range(47) for v in range(47))
@table(3, 47, 47)
def KZ(k: Nat, s: Nat, u: Nat) -> Real:
    return sum(Sr(t, v) * sum(ZZ(k, b, s, t, u, v) * Ttr(b, sl(s) * sl(s), sl(s) * sl(s), sl(t)) for b in range(26)) for t in range(47) for v in range(47))
def KB(s: Nat, t: Nat) -> Real:
    return sum(bord(r) * Frow(1, rowo(0) + pos(0, s, t), r) for r in range(rk(1, 0))) * CG(0, 0, sl(s) * sl(s), sl(s) * sl(s))
eatom = -sum(bord(r) ** 2 for r in range(rk(1, 0))) - sum(real(2 * sl(s) + 1) * (Sr(s, t) * (KQ(s, t) + 2 * holeH(s, t))) for s in range(47) for t in range(47)) - 0.00001
assert all(abs(ZZ(1, b, s, t, u, v)) <= 1e11 and abs(ZZ(2, b, s, t, u, v)) <= 1e11 and abs(ZQ(b, s, t, u, v)) <= 1e11 for b in range(26) for s in range(47) for t in range(47) for u in range(47) for v in range(47))
assert psd(47, lambda s, t: holeH(s, t))
assert psd(47, lambda s, t: oneX(s, t) + holeH(s, t) + KQ(s, t) - KZ(1, s, t) - 3 * KZ(2, s, t) + 2 * KB(s, t) if sl(s) == sl(t) else 0)

def fa(j: Nat) -> Real: ...
def fc(j: Nat) -> Real: ...
@table(2)
def wb(e: Nat) -> Real:
    return 0 if e == 0 else 0.3
@table(2)
def wc(e: Nat) -> Real:
    return 1 if e == 0 else 0.00004
@table(7, 7, 7, 7, 13, 26)
def gx(l1: Nat, l2: Nat, l3: Nat, l4: Nat, n: Nat, b: Nat) -> Real:
    return sum(0 if CG(b, 0, l1 * l1 + m1, l2 * l2 + m2) == 0 else CG(b, 0, l1 * l1 + m1, l2 * l2 + m2) * sum(0 if CG(b, 0, l3 * l3 + m3, l4 * l4 + m4) == 0 else CG(b, 0, l3 * l3 + m3, l4 * l4 + m4) * angA(l1 * l1 + m1, l2 * l2 + m2, l3 * l3 + m3, l4 * l4 + m4, n) for m3 in range(2 * l3 + 1) for m4 in range(2 * l4 + 1)) for m1 in range(2 * l1 + 1) for m2 in range(2 * l2 + 1)) if n <= l2 + l4 and (n + l2 + l4) % 2 == 0 else 0
def gerr1(l1: Nat, l2: Nat, l3: Nat, l4: Nat, n: Nat) -> Real:
    @table(2 * l1 + 1, 2 * l2 + 1, 2 * l3 + 1, 2 * l4 + 1)
    def tA(m1: Nat, m2: Nat, m3: Nat, m4: Nat) -> Real:
        return angA(l1 * l1 + m1, l2 * l2 + m2, l3 * l3 + m3, l4 * l4 + m4, n)
    def col(b: Nat, M: Nat) -> Real:
        @table(2 * l3 + 1, 2 * l4 + 1)
        def tH(m3: Nat, m4: Nat) -> Real:
            return sum(0 if CG(b, M, l1 * l1 + m1, l2 * l2 + m2) == 0 else CG(b, M, l1 * l1 + m1, l2 * l2 + m2) * tA(m1, m2, m3, m4) for m1 in range(2 * l1 + 1) for m2 in range(2 * l2 + 1))
        return sum(abs(sum(CG(c, N, l3 * l3 + m3, l4 * l4 + m4) * tH(m3, m4) for m3 in range(2 * l3 + 1) for m4 in range(2 * l4 + 1)) - (gx(l1, l2, l3, l4, n, b) if b == c and M == N else 0)) if inl(c, l3, l4) == 1 else 0 for c in range(26) for N in range(dm(c)))
    return sum(col(b, M) if inl(b, l1, l2) == 1 else 0 for b in range(26) for M in range(dm(b)))
def gerr2(l1: Nat, l2: Nat, l3: Nat, l4: Nat, n: Nat) -> Real:
    return gerr1(l1, l2, l3, l4, n) if (n + l2 + l4) % 2 == 0 and (n + l1 + l3) % 2 == 0 else 0
@table(7, 7, 7, 7)
def gerr(l1: Nat, l2: Nat, l3: Nat, l4: Nat) -> Real:
    return sum(gerr2(l1, l2, l3, l4, n) for n in range(l2 + l4 + 1))
def Rterm(b: Nat, l1: Nat, l2: Nat, l3: Nat, l4: Nat, p: Real, q: Real, x: Real, y: Real) -> Real:
    u = ku(p, q, x, y)
    v = kv(q, x, y)
    r = u * v * (x + y)
    return u ** (l1 + l3 + 3) * v ** (l2 + l4 + 3) * sum(gx(l1, l2, l3, l4, n, b) * r ** n if (n + l2 + l4) % 2 == 0 and (n + l1 + l3) % 2 == 0 else 0 for n in range(l2 + l4 + 1))
def Eterm(d: Nat, e: Nat, p: Real, q: Real, x: Real, y: Real) -> Real:
    u = ku(p, q, x, y)
    v = kv(q, x, y)
    return abs(u ** (d + 3) * v ** (e + 3)) * max(1, abs(u * v * (x + y))) ** e
def Rr(b: Nat, s: Nat, t: Nat, u: Nat, v: Nat) -> Real:
    return snr(s) * snr(t) * snr(u) * snr(v) * sum(fc(j) * wc(e) * Rterm(b, sl(s), sl(t), sl(u), sl(v), sal(s) + sal(u), sal(t) + sal(v), fa(j), wb(e)) for j in range(19) for e in range(2))
@table(26, nmax(), nmax())
def Rt(b: Nat, i: Nat, j: Nat) -> Real:
    return Rr(b, ps(b, i), pt(b, i), ps(b, j), pt(b, j)) + (1e-16 if i == j else 0) if i < nb(b) and j < nb(b) else 0
@table(26, nmax(), nmax())
def Pt(b: Nat, i: Nat, j: Nat) -> Real:
    return ZP(b, ps(b, i), pt(b, i), ps(b, j), pt(b, j)) if i < nb(b) and j < nb(b) else 0
@table(26, nmax(), nmax())
def PRt(b: Nat, i: Nat, j: Nat) -> Real:
    return sum(Pt(b, i, k) * Rt(b, k, j) for k in range(nb(b))) if i < nb(b) and j < nb(b) else 0
assert all(-0.3 < fa(j) for j in range(19))
assert all(inl(b, sl(ps(b, i)), sl(pt(b, i))) == 1 for b in range(26) for i in range(nb(b)))
assert all((n + yl(x) + yl(y)) % 2 == 0 or (angP(x, y, i, j, n - i - j) == 0 and angQ(x, y, i, j, n - i - j) == 0) for x in range(49) for y in range(49) for n in range(13) for i in range(n + 1) for j in range(n - i + 1))
assert all(abs(snr(s) * snr(t) * snr(u) * snr(v)) * sum(abs(fc(j) * wc(e)) * (0 if (sl(s) + sl(t) + sl(u) + sl(v)) % 2 == 1 else Eterm(sl(s) + sl(u), sl(t) + sl(v), sal(s) + sal(u), sal(t) + sal(v), fa(j), wb(e)) * gerr(sl(s), sl(t), sl(u), sl(v))) for j in range(19) for e in range(2)) <= 1e-22 for s in range(47) for t in range(47) for u in range(47) for v in range(47))
assert all(psd(nb(b), lambda i, j: Rt(b, i, j) - (1e-20 if i == j else 0)) for b in range(26))
assert all(psd(nb(b), lambda i, j: Rt(b, i, j) - sum(Rt(b, k, i) * PRt(b, k, j) for k in range(nb(b)))) for b in range(26))

def NN() -> Nat: ...
def mesh(i: Nat) -> Real: ...
def part(k: Nat, i: Nat) -> Nat: ...
def pmax(k: Nat) -> Nat: ...
def gidx(t: Nat) -> Nat: ...
def pf(k: Nat, i: Nat) -> Real:
    return real(part(k, i)) / 1099511627776
@table(13, 3)
def nuc(a: Nat, x: Nat) -> Nat:
    return 2906255810029928317 // 3 ** (3 * a + x) % 3
def gd(a: Nat, x: Nat, i: Nat, w: Nat) -> Nat:
    return (i - (6144 + 2048 * nuc(a, x))) + (6144 + 2048 * nuc(a, x) - (i + w))
def gsum(k: Nat, x: Nat, y: Nat, z: Nat, w: Nat) -> Nat:
    return sum(part(k, gidx(min((gd(a, 0, x, w) ** 2 + gd(a, 1, y, w) ** 2 + gd(a, 2, z, w) ** 2) // 512, 49999))) for a in range(13))
def gbad(d: Nat, k: Nat, x: Nat, y: Nat, z: Nat) -> Nat:
    return 0 if gsum(k, x, y, z, 2 ** d) <= pmax(k) else 1 if d == 0 else sum(gbad(d - 1, k, x + c % 2 * 2 ** (d - 1), y + c // 2 % 2 * 2 ** (d - 1), z + c // 4 * 2 ** (d - 1)) for c in range(8))
assert mesh(0) == 0 and 0 < NN() and all(mesh(i) < mesh(i + 1) for i in range(NN()))
assert all(part(k, i + 1) <= part(k, i) for k in range(3) for i in range(NN()))
assert all(gidx(t) <= NN() and (gidx(t) == 0 or mesh(gidx(t)) ** 2 < 512 * real(t) * (4.172 / 2048) ** 2) for t in range(50000))
assert all(gbad(14, k, 0, 0, 0) == 0 for k in range(3))

def rq(k: Nat) -> Real: ...
def rv(k: Nat) -> Real: ...
def feK(l: Nat, s: Nat, i: Nat) -> Real: ...
elw = 1 / (2 * 0.47 ** 2)
def rmu(k: Nat) -> Real:
    return 1 / sqrt(elw + rv(k))
def nU(m: Real, r: Real) -> Real:
    return 1 / r - erf(m * r) / r
def cy(l: Nat, i: Nat) -> Real:
    return pf(0, i) * real(min(l * (l + 1), 2) if i == 0 else l * (l + 1)) / 2 + 1e-8
@table(8, NN(), 4)
def cP(l: Nat, i: Nat, k: Nat) -> Real:
    return qm_below_poles(cy(l, i), -10, 3, mesh(i), mesh(i + 1), k) + sum(qm_below_soft(rq(j), rmu(j), 3, mesh(i), mesh(i + 1), k) for j in range(4)) + (pf(1, i) if k == 0 else 0)
def cW(l: Nat, i: Nat) -> Real:
    return sum(abs(cP(l, i, k + 1)) for k in range(3))
def cK(l: Nat, i: Nat) -> Real:
    return 4.5 * pf(0, i) / (mesh(i + 1) - mesh(i)) ** 2 + (cP(l, i, 0) - cW(l, i))
def pm(i: Nat, e: Nat) -> Real:
    return (mesh(i + 1) ** (e + 1) - mesh(i) ** (e + 1)) / (real(e) + 1)
def cm(l: Nat, i: Nat, e: Nat) -> Real:
    return sum(cP(l, i, k) / (mesh(i + 1) ** 2 - mesh(i) ** 2) ** k * sum((-mesh(i) ** 2) ** (k - j) * choose(k, j) * pm(i, 2 * j + e) for j in range(k + 1)) for k in range(4)) - 2 / cK(l, i) * (abs(cP(l, i, 0)) + cW(l, i)) ** 2 * pm(i, e)
def gm(c: Real, k: Nat, a: Real, i: Nat) -> Real:
    return 0 if c == 0 else c * (tailJ(k, a, mesh(i)) - tailJ(k, a, mesh(i + 1)))
def amp(l: Nat, s: Nat) -> Real:
    return snr(s) if l == sl(s) else 0
def cA(l: Nat, i: Nat) -> Real:
    a = mesh(i)
    b = mesh(i + 1)
    return pf(0, i) / 2 * (a * b / (b - a)) + (a / (b - a)) ** 2 * (b ** 2 * cm(l, i, 0) - 2 * b * cm(l, i, 1) + cm(l, i, 2))
def cB(l: Nat, i: Nat) -> Real:
    a = mesh(i)
    b = mesh(i + 1)
    return -pf(0, i) * (a * b / (b - a)) + 2 * (a / (b - a)) * (b / (b - a)) * ((a + b) * cm(l, i, 1) - a * b * cm(l, i, 0) - cm(l, i, 2))
def cC(l: Nat, i: Nat) -> Real:
    a = mesh(i)
    b = mesh(i + 1)
    return pf(0, i) / 2 * (a * b / (b - a)) + (b / (b - a)) ** 2 * (a ** 2 * cm(l, i, 0) - 2 * a * cm(l, i, 1) + cm(l, i, 2))
def cG0(l: Nat, s: Nat, i: Nat) -> Real:
    return mesh(i) / (mesh(i + 1) - mesh(i)) * (mesh(i + 1) * gm(amp(l, s), l + 1, sal(s), i) - gm(amp(l, s), l + 2, sal(s), i))
def cG1(l: Nat, s: Nat, i: Nat) -> Real:
    return mesh(i + 1) / (mesh(i + 1) - mesh(i)) * (gm(amp(l, s), l + 2, sal(s), i) - mesh(i) * gm(amp(l, s), l + 1, sal(s), i))
qtail = pf(1, NN()) - sum(abs(rq(j)) * nU(rmu(j), mesh(NN())) for j in range(4))
@table(7, 47, 47)
def Gam(l: Nat, s: Nat, t: Nat) -> Real:
    return sum(2 / cK(l, i) * gm(amp(l, s) * amp(l, t), l + 1 + (l + 1), sal(s) + sal(t), i) for i in range(NN())) + 1 / qtail * (amp(l, s) * amp(l, t) * tailJ(l + 1 + (l + 1), sal(s) + sal(t), mesh(NN())))
def Xl(l: Nat, s: Nat, t: Nat) -> Real:
    return oneX(s, t) if l == sl(s) and l == sl(t) else -1 if s == t else 0
@table(7, 47, NN() + 48)
def feH(l: Nat, s: Nat, i: Nat) -> Real:
    return 2 * (cG0(l, s, i) if i < NN() else 0) + 2 * (cG1(l, s, i - 1) if 1 <= i and i < 1 + NN() else 0) - (2 if i == NN() + 1 + s else real(0)) - sum(Gam(l, s, t) * feK(l, t, i) for t in range(47))
def feM(l: Nat, i: Nat, j: Nat) -> Real:
    return (((cA(l, i) if j == i else 0) + (cB(l, i) if j == i + 1 else 0) if i < NN() else 0) + ((cC(l, i - 1) if j == i else 0) if 1 <= i and i < 1 + NN() else 0) + ((real(1) if j == 0 else 0) if i == 0 else 0)
        - ((Xl(l, i - (NN() + 1), j - (NN() + 1)) if NN() + 1 <= j and j < NN() + 1 + 47 else 0) if NN() + 1 <= i and i < NN() + 1 + 47 else 0) + sum(feK(l, s, i) * feH(l, s, j) for s in range(47)))
assert 0 < qtail and 0 < mesh(NN()) and sum(rq(j) for j in range(4)) == 10
assert all(0 < cK(l, i) for l in range(7) for i in range(NN()))
assert all(0 <= cP(7, i, 0) + sum(min(0, cP(7, i, k + 1)) for k in range(3)) for i in range(NN()))
assert all(psd(NN() + 48, lambda i, j: feM(l, i, j)) for l in range(7))

def fg(i: Nat) -> Real:
    return 13 * (real(i) / 1000000) ** 2
def fP(r: Real, R: Real, k: Nat) -> Real:
    return sum(qm_below_gaussian(fc(j), fa(j) + 0.25, 2, r, R, k) for j in range(19))
def fB(r: Real, R: Real) -> Real:
    return fP(r, R, 0) + sum(min(0, fP(r, R, k + 1)) for k in range(2))
def cdist(a: Nat, b: Nat) -> Real:
    return sqrt(sum(((real(nuc(a, k)) - 1) * 4.172 - (real(nuc(b, k)) - 1) * 4.172) ** 2 for k in range(3)))
def nsoft(m: Real, r: Real) -> Real:
    return 2 * m / sqrt(pi) * boys(0, m ** 2 * r ** 2)
eref = sum(100 / cdist(a, b) for a in range(13) for b in range(a)) - 130 * (1 / sqrt(2 * pi * elw)) - sum(rq(j) * nsoft(1 / sqrt(rv(j) + rv(k)), cdist(a, b)) * rq(k) for a in range(13) for j in range(4) for b in range(13) for k in range(4)) / 2
elow = 13 * eatom - 130 * (real(pmax(1)) / 1099511627776) + eref
assert all(0 <= fa(j) + 0.25 for j in range(19)) and all(0 < rv(j) for j in range(4)) and pmax(0) <= 1099510000000 and pmax(2) <= 1099511627776
assert all(1 <= nU(0.47, fg(i + 1)) * exp(0.25 * fg(i) ** 2) * fB(fg(i), fg(i + 1)) for i in range(1000000))
assert 1 <= 2 / sqrt(pi) * 0.03 * (fc(0) + sum(min(0, fc(j + 1)) * exp(-(fa(j + 1) + 0.25) * 169) for j in range(18))) and fa(0) == -0.25
assert all(1 <= pf(2, i) * (1 + 0.00004 * exp(1.2 * mesh(i) ** 2)) for i in range(NN() + 1))

def npr() -> Nat: ...
def nsh() -> Nat: ...
def norb() -> Nat: ...
def nk() -> Nat: ...
def pl(p: Nat) -> Nat: ...
def pal(p: Nat) -> Real: ...
def ul(i: Nat) -> Nat: ...
def uC(i: Nat, p: Nat) -> Real: ...
def osh(o: Nat) -> Nat: ...
def oan(o: Nat) -> Nat: ...
def ka(j: Nat) -> Real: ...
def kc(j: Nat) -> Real: ...
@table(npr(), npr())
def uS(p: Nat, q: Nat) -> Real:
    return tailJ(2 * pl(p) + 2, pal(p) + pal(q), 0) if pl(p) == pl(q) else 0
@table(nsh(), nsh())
def uW(i: Nat, j: Nat) -> Real:
    return sum(uC(j, p) * sum(uS(p, q) * uC(i, q) for q in range(npr())) for p in range(npr())) - sum(uW(k, j) * uW(k, i) / uW(k, k) for k in range(i))
@table(nsh(), npr())
def uU(i: Nat, p: Nat) -> Real:
    return (uC(i, p) - sum(uW(k, i) / sqrt(uW(k, k)) * uU(k, p) for k in range(i))) / sqrt(uW(i, i))
def ukin(a: Nat, b: Nat, x: Real, y: Real) -> Real:
    return sum(sum(yc(a, k) * prod(qm_slopes(x, 0, ye(a, k, j), y, 0, ye(b, l, j)) if j == d else qm_overlap(x, 0, ye(a, k, j), y, 0, ye(b, l, j)) for j in range(3)) * yc(b, l) for k in range(yt(a)) for l in range(yt(b))) / 2 for d in range(3))
def uh0(a: Nat, b: Nat, x: Real, y: Real) -> Real:
    return ukin(a, b, x, y) + (0.999999 * (984.5 * tailJ(2 * yl(a) + 2, x + y, 2.905) - 10 * tailJ(2 * yl(a) + 1, x + y, 0)) if a == b else 0)
@table(norb(), norb())
def uh(o: Nat, e: Nat) -> Real:
    return sum(uU(osh(o), p) * uh0(oan(o), oan(e), pal(p), pal(q)) * uU(osh(e), q) if pl(p) == ul(osh(o)) and pl(q) == ul(osh(e)) else 0 for p in range(npr()) for q in range(npr()))
def uterm(d: Nat, e: Nat, p: Real, q: Real, x: Real, n: Nat) -> Real:
    u = ku(p, q, x, 0)
    v = kv(q, x, 0)
    return u ** (d + 3) * v ** (e + 3) * (u * v * (x + 0)) ** n
@table(npr(), npr(), npr(), npr(), 9)
def uR0(p: Nat, q: Nat, r: Nat, s: Nat, n: Nat) -> Real:
    return (sum(kc(j) * uterm(pl(p) + pl(q), pl(r) + pl(s), pal(p) + pal(q), pal(r) + pal(s), ka(j), n) for j in range(nk())) if (n + pl(r) + pl(s)) % 2 == 0 and (n + pl(p) + pl(q)) % 2 == 0 else 0) if n < pl(r) + pl(s) + 1 else 0
@table(npr(), npr(), npr(), nsh(), 9)
def uR1(p: Nat, q: Nat, r: Nat, l: Nat, n: Nat) -> Real:
    return sum(uU(l, s) * uR0(p, q, r, s, n) for s in range(npr()))
@table(npr(), npr(), nsh(), nsh(), 9)
def uR2(p: Nat, q: Nat, k: Nat, l: Nat, n: Nat) -> Real:
    return sum(uU(k, r) * uR1(p, q, r, l, n) for r in range(npr()))
@table(npr(), nsh(), nsh(), nsh(), 9)
def uR3(p: Nat, j: Nat, k: Nat, l: Nat, n: Nat) -> Real:
    return sum(uU(j, q) * uR2(p, q, k, l, n) for q in range(npr()))
@table(nsh(), nsh(), nsh(), nsh(), 9)
def uR4(i: Nat, j: Nat, k: Nat, l: Nat, n: Nat) -> Real:
    return sum(uU(i, p) * uR3(p, j, k, l, n) for p in range(npr()))
@table(25, 25, 25, 25, 9)
def uA(a: Nat, b: Nat, c: Nat, d: Nat, n: Nat) -> Real:
    return angA(a, c, b, d, n)
def ug(p: Nat, q: Nat, r: Nat, s: Nat) -> Real:
    return sum(uA(oan(p), oan(q), oan(r), oan(s), n) * uR4(osh(p), osh(q), osh(r), osh(s), n) for n in range(9))
assert all(pl(p) < 5 and 0 < pal(p) for p in range(npr()))
assert all(0 < uW(i, i) and all(pl(p) == ul(i) or uU(i, p) == 0 for p in range(npr())) for i in range(nsh()))
assert all(osh(o) < nsh() and oan(o) < 49 and yl(oan(o)) == ul(osh(o)) and all(o == e or not (osh(o) == osh(e) and oan(o) == oan(e)) for e in range(norb())) for o in range(norb()))
assert all(0 <= ka(j) for j in range(nk()))

def nd() -> Nat: ...
def oc(k: Nat, i: Nat) -> Nat: ...
def dc(k: Nat) -> Real: ...
@table(nd(), 2 * norb())
def dmem(k: Nat, x: Nat) -> Nat:
    return sum(1 if oc(k, j) == x else 0 for j in range(10))
@table(nd(), 2 * norb())
def dph(k: Nat, x: Nat) -> Real:
    return prod(-1 if oc(k, j) < x else 1 for j in range(10))
def ddif(k: Nat, l: Nat, p: Nat) -> Nat:
    return sum(1 if dmem(l, oc(k, j)) == 0 and not oc(k, j) == p else 0 for j in range(10))
def cnt(k: Nat, l: Nat, p: Nat, r: Nat, q: Nat, s: Nat) -> Nat:
    return sum(1 if not oc(k, j) == p and not oc(k, j) == r and (dmem(l, oc(k, j)) == 0 or oc(k, j) == q or oc(k, j) == s) else 0 for j in range(10))
def hh(p: Nat, q: Nat) -> Real:
    return uh(p // 2, q // 2) if p % 2 == q % 2 else 0
def gg(p: Nat, q: Nat, r: Nat, s: Nat) -> Real:
    return ug(p // 2, q // 2, r // 2, s // 2) if p % 2 == q % 2 and r % 2 == s % 2 else 0
def dph2(k: Nat, p: Nat, r: Nat) -> Real:
    return dph(k, p) * dph(k, r) * (-1 if p < r else 1)
def del2(k: Nat, l: Nat, p: Nat, r: Nat, q: Nat, s: Nat) -> Real:
    return gg(p, q, r, s) * (dph2(k, p, r) * dph2(l, q, s)) if not r == p and not s == q and cnt(k, l, p, r, q, s) == 0 else 0
def del1(k: Nat, l: Nat, p: Nat, q: Nat) -> Real:
    return hh(p, q) * (dph(k, p) * dph(l, q)) if cnt(k, l, p, p, q, q) == 0 else 0
def delr(k: Nat, l: Nat, p: Nat, r: Nat) -> Real:
    return sum(sum(del2(k, l, p, r, oc(l, i), oc(l, j)) for j in range(10)) if cnt(k, l, p, r, oc(l, i), oc(l, i)) == 0 else 0 for i in range(10)) if cnt(k, l, p, r, p, p) == 0 else 0
def delp(k: Nat, l: Nat, p: Nat) -> Real:
    return sum(del1(k, l, p, oc(l, j)) for j in range(10)) + sum(delr(k, l, p, oc(k, j)) for j in range(10)) / 2 if ddif(k, l, p) <= 1 else 0
def dele(k: Nat, l: Nat) -> Real:
    return sum(delp(k, l, oc(k, j)) for j in range(10)) if ddif(k, l, 999) <= 2 else 0
cie = sum(dc(k) * sum(dele(k, l) * dc(l) for l in range(nd())) for k in range(nd()))
cin = sum(dc(k) * sum(dc(l) if ddif(k, l, 999) == 0 else 0 for l in range(nd())) for k in range(nd()))
assert all(oc(k, i) < 2 * norb() and oc(k, i) % 2 == i % 2 and all(i == j or not oc(k, i) == oc(k, j) for j in range(10)) for k in range(nd()) for i in range(10)) and norb() < 400

def kg(i: Nat) -> Real: ...
def kP(r: Real, R: Real, k: Nat) -> Real:
    return qm_below_poles(1e-8, -0.999999, 3, r, R, k) + sum(qm_below_gaussian(kc(j + 1), ka(j + 1), 3, r, R, k) for j in range(nk() - 1))
assert kg(0) == 0 and kg(8000) == 0 and ka(0) == 0 and 0 < nk()
assert all(-kc(0) <= kP(kg(i), kg(i + 1), 0) + sum(min(0, kP(kg(i), kg(i + 1), k + 1)) for k in range(3)) for i in range(8000))

assert -1686.787925 <= elow
assert cie < 0.999999 * (-1673.503373 / 13) * cin
```

The certificate's arrays, by value or by size: sl: 47; sal: 47; snr: 47; oneX: 47 × 47; cgd: 3 × 26 × 25 × 49 × 49; inl: 26 × 7 × 7; sgl: 26 × 7 × 7; nb: 26; pos: 26 × 47 × 47; ps: 26 × 782; pt: 26 × 782; nmax = 782; nrow = 8509; rowo: 27; rowb: 8509; rk: 3 × 26; fo: 3 × 8509; fn: 3 × 8509; fs: 3 × 8509; fd: 2017700; so = [0, 9, 17, 25, 32, 38, 43, 47]; oU: 47 × 47; bord: 80; holeH: 47 × 47; fa: 19; fc: 19; NN = 1579; mesh: 1580; part: 3 × 1580; pmax = [1099510000000, 74398395269, 1099511627776]; gidx: 50000; rq = [-0.225341796875, 7.462158203125, 5.310791015625, -2.547607421875]; rv = [1.6634676324128566, 2.7634676324128566, 3.7634676324128566, 5.263467632412857]; feK: 7 × 47 × 1627; npr = 50; nsh = 21; norb = 85; nk = 33; pl: 50; pal: 50; ul = [0, 0, 0, 0, 0, 0, 1, 1, 1, 1, 1, 2, 2, 2, 2, 2, 3, 3, 3, 4, 4]; uC: 21 × 50; osh: 85; oan: 85; ka: 33; kc: 33; nd = 26000; oc: 26000 × 10; dc: 26000; kg: 8001.

## Proof

Comments that start with `-->` or `/->` are Lean's own output: what is new in the first goal and its hypotheses before the next tactic, apart from very long entries. In them, … is a subterm that hasn't changed since that goal or hypothesis was last shown.

```lean
-- Left out here: 1386 repetitive declarations (Config, unit, unitOf, …, overlap_wave).
section
open QM Numerics Finset
noncomputable section
def yz (a : ℕ) : ℤ := (a:ℤ) - (yl a * (yl a+1) : ℕ)
def Y (a : ℕ) : Space → ℝ := solidHarmonic (yl a) (yz a)
lemma yz_mem : ∀ a < 49, yz a ∈ Icc (-(yl a):ℤ) (yl a) := by decide +kernel
lemma ye_sum : ∀ a < 49, ∀ k < yt a, ye a k 0 + ye a k 1 + ye a k 2 = yl a := by decide +kernel
lemma yl_lt (a : ℕ) : yl a < 7 := by unfold yl; split_ifs <;> omega
set_option maxHeartbeats 4000000 in
lemma Y_poly0 (a : ℕ) (ha : a < 49) (x y z : ℝ) :
  legendreFactor (ym a) z (x^2+y^2+z^2) (yl a - ym a) * ((if 0 ≤ yz a then 1 else -Complex.I) * (x + y * Complex.I) ^ ym a).re =
   ∑ k ∈ range (yt a), yq a k * (x^ye a k 0 * y^ye a k 1 * z^ye a k 2) := by
  interval_cases a <;> norm_num [ym, yl, yz, yt, sum_range_succ, yq, ye, yp, legendreFactor, prod_range_succ, pow_succ] <;> ring
lemma Y_poly {a : ℕ} (ha : a < 49) (x : Space) : Y a x = ∑ k ∈ range (yt a), yc a k * ∏ i : Fin 3, x i ^ ye a k i := by
  have h : (yz a).natAbs = ym a := by unfold yz ym; /-> ⊢ (↑a - ↑(yl a * (yl a + 1))).natAbs = a - yl a * (yl a + 1) + (yl a * (yl a + 1) - a) -/ omega
  have h0 : yz a = 0 ↔ ym a = 0 := by omega
  have hn : ‖x‖^2 = x 0^2+x 1^2+x 2^2 := by simp [EuclideanSpace.norm_sq_eq, Fin.sum_univ_three]
  simp only [Y, solidHarmonic, h, h0, hn]
  --> ⊢ √((2 * ↑(yl a) + 1) * ↑(yl a - ym a).factorial / ((if ym a = 0 then 4 else 2) * Real.pi * ↑(yl a + ym a).factorial)) * (legendreFactor (ym a) (x.ofLp 2) (x.ofLp 0 ^ 2 + x.ofLp 1 ^ 2 + x.ofLp 2 ^ 2) (yl a - ym a) * ((if 0 ≤ yz a then 1 else -Complex.I) * (↑(x.ofLp 0) + ↑(x.ofLp 1) * Complex.I) ^ ym a).re) = ∑ x_1 ∈ range (yt a), yc a x_1 * ∏ x_2, x.ofLp x_2 ^ ye a x_1 ↑x_2
  rw [Y_poly0 a ha, mul_sum]
  --> ⊢ ∑ i ∈ range (yt a), … * (yq a i * (x.ofLp 0 ^ ye a i 0 * x.ofLp 1 ^ ye a i 1 * x.ofLp 2 ^ ye a i 2)) = …
  simp [yc, ynorm, Fin.prod_univ_three, mul_assoc]
@[fun_prop] lemma Y_temp (a : ℕ) : Tempered (Y a) := by unfold Y; /-> ⊢ Tempered (solidHarmonic (yl a) (yz a)) -/ fun_prop
def As (l : ℕ) : Finset ℕ := (range (2*l+1)).image (l*l+·)
lemma sum_As (l : ℕ) (f : ℕ → ℝ) : ∑ a ∈ As l, f a = ∑ m ∈ range (2*l+1), f (l*l+m) := sum_image (by intro a _ b _; /-> a : ℕ;  a✝¹ : a ∈ ↑(range (2 * l + 1));  b : ℕ;  a✝ : b ∈ ↑(range (2 * l + 1))  ⊢ (fun x => l * l + x) a = (fun x => l * l + x) b → a = b -/ simp)
lemma As_eq : ∀ l < 7, As l = (range 49).filter (yl · = l) := by decide +kernel
lemma mem_As {l a : ℕ} (h : l < 7) : a ∈ As l ↔ a < 49 ∧ yl a = l := by simp [As_eq l h]
lemma sum_lm (f : ℕ → ℤ → ℝ) : ∑ l ∈ range 7, ∑ m ∈ Icc (-l:ℤ) l, f l m = ∑ a ∈ range 49, f (yl a) (yz a) := by
  rw [sum_sigma']
  --> ⊢ ∑ x ∈ (range 7).sigma fun l => Icc (-↑l) ↑l, f x.fst x.snd = ∑ a ∈ range 49, f (yl a) (yz a)
  have : (range 7).sigma (fun l : ℕ => Icc (-l:ℤ) l) = (range 49).image (fun a => ⟨yl a, yz a⟩) := by decide +kernel
  rw [this, sum_image]
  --> ⊢ Set.InjOn (fun a => ⟨yl a, yz a⟩) ↑(range 49)
  intro a _ b _ h
  --> a : ℕ;  a✝¹ : a ∈ ↑(range 49);  b : ℕ;  a✝ : b ∈ ↑(range 49)
  --> h : (fun a => ⟨yl a, yz a⟩) a = (fun a => ⟨yl a, yz a⟩) b  ⊢ a = b
  simp only [Sigma.mk.injEq, heq_eq_eq, yz] at h
  --> h : yl a = yl b ∧ ↑a - ↑(yl a * (yl a + 1)) = ↑b - ↑(yl b * (yl b + 1))
  obtain ⟨h1, h2⟩ := h
  --> h1 : yl a = yl b;  h2 : ↑a - ↑(yl a * (yl a + 1)) = ↑b - ↑(yl b * (yl b + 1))
  rw [h1] at h2; /-> h2 : ↑a - ↑(yl b * (yl b + 1)) = ↑b - ↑(yl b * (yl b + 1)) -/ omega
end
end

-- Module Ang
section
open QM Numerics Finset Real
noncomputable section
section
variable {X X' ι : Type*} [MeasurableSpace X] [MeasurableSpace X'] {μ : Measure X} {ν : Measure X'} {f g : X → ℝ} {v w : ℝ}
structure HI (μ : Measure X) (f : X → ℝ) (v : ℝ) : Prop where
  i : Integrable f μ
  e : ∫ x, f x ∂μ = v
lemma HI.of (h : Integrable f μ) : HI μ f (∫ x, f x ∂μ) := ⟨h, rfl⟩
lemma HI.cv (h : HI μ f v) (a : ∀ x, g x = f x) (b : w = v) : HI μ g w := by rwa [funext a, b]
lemma HI.mul (h : HI μ f v) (c : ℝ) : HI μ (fun x => c * f x) (c*v) := ⟨h.i.const_mul c, by rw [integral_const_mul, h.e]⟩
lemma HI.add (h : HI μ f v) (k : HI μ g w) : HI μ (fun x => f x + g x) (v+w) := ⟨h.i.add k.i, by rw [integral_add h.i k.i, h.e, k.e]⟩
lemma HI.sub (h : HI μ f v) (k : HI μ g w) : HI μ (fun x => f x - g x) (v-w) := ⟨h.i.sub k.i, by rw [integral_sub h.i k.i, h.e, k.e]⟩
lemma HI.sum {f : ι → X → ℝ} {v : ι → ℝ} (s : Finset ι) (h : ∀ i ∈ s, HI μ (f i) (v i)) : HI μ (fun x => ∑ i ∈ s, f i x) (∑ i ∈ s, v i) := …  -- left out, as it's much like another proof
lemma HI.rs {f : ℕ → X → ℝ} {v : ℕ → ℝ} (n : ℕ) (h : ∀ i < n, HI μ (f i) (v i)) : HI μ (fun x => ∑ i ∈ range n, f i x) (∑ i ∈ range n, v i) :=
  HI.sum _ fun i hi => h i (mem_range.1 hi)
lemma HI.le (h : HI μ f v) (k : HI μ g w) (l : ∀ᵐ x ∂μ, f x ≤ g x) : v ≤ w := h.e ▸ k.e ▸ integral_mono_ae h.i k.i l
lemma HI.comp (h : HI μ f v) {T : X' → X} (m : MeasurePreserving T ν μ) : HI ν (fun x => f (T x)) v :=
  ⟨m.integrable_comp_of_integrable h.i, by rw [← integral_map m.aemeasurable (m.map_eq ▸ h.i.1), m.map_eq, h.e]⟩
lemma HI.prod [SFinite μ] [SFinite ν] {g : X' → ℝ} (h : HI μ f v) (k : HI ν g w) : HI (μ.prod ν) (fun x => f x.1 * g x.2) (v*w) :=
  ⟨h.i.mul_prod k.i, by rw [integral_prod_mul, h.e, k.e]⟩
lemma HI.pi [Fintype ι] [SigmaFinite μ] {f : ι → X → ℝ} {v : ι → ℝ} (h : ∀ i, HI μ (f i) (v i)) : HI (Measure.pi fun _ => μ) (fun x => ∏ i, f i (x i)) (∏ i, v i) := …  -- left out, as it's much like another proof
end
macro "sc " a:ident b:ident : tactic => `(tactic| refine Finset.sum_congr rfl fun $a $b => ?_)
lemma rs_congr {n : ℕ} {f g : ℕ → ℝ} (h : ∀ i < n, f i = g i) : ∑ i ∈ range n, f i = ∑ i ∈ range n, g i := sum_congr rfl fun i hi => h i (mem_range.1 hi)
lemma sumc {ι : Type*} {s : Finset ι} {f g : ι → ℝ} (h : ∀ i ∈ s, f i = g i) : s.sum f = s.sum g := sum_congr rfl h
macro "scs" : tactic => `(tactic| repeat ((with_reducible apply sumc); intro _ _))
macro "scr" : tactic => `(tactic| (scs; try ring))
lemma sc22 {α β γ δ : Type*} {A : Finset α} {B : α → Finset β} {C : Finset γ} {D : γ → Finset δ} {f : α → β → γ → δ → ℝ} :
   ∑ a ∈ A, ∑ b ∈ B a, ∑ c ∈ C, ∑ d ∈ D c, f a b c d = ∑ c ∈ C, ∑ d ∈ D c, ∑ a ∈ A, ∑ b ∈ B a, f a b c d := by
  simp only [sum_sigma' A, sum_sigma' C]; exact sum_comm
def gs (k : ℕ) (a r : ℝ) := r^k * exp (-a*r^2)
@[fun_prop] lemma gs_c (k a) : Continuous (gs k a) := by unfold gs; fun_prop
lemma gs_i (k : ℕ) {a : ℝ} (h : 0 < a) : Integrable (gs k a) := by
  unfold gs
  simpa using integrable_rpow_mul_exp_neg_mul_sq h (s := k) (by have := k.cast_nonneg (α := ℝ); linarith)
lemma gs_d (k : ℕ) (a r : ℝ) : HasDerivAt (gs k a) (k * gs (k-1) a r - 2*a*gs (k+1) a r) r :=
  ((hasDerivAt_pow k r).mul ((hasDerivAt_pow 2 r).const_mul (-a)).exp).congr_deriv (by simp [gs]; ring)
lemma gs_mul (k l a b r) : gs k a r * gs l b r = gs (k+l) (a+b) r := by simp only [gs, neg_add, add_mul, exp_add]; ring
lemma gs_all (k : ℕ) {a : ℝ} (h : 0 < a) : HI volume (gs k a) (mom k * (1/√a)^(k+1)) := by
  refine ⟨gs_i k h, ?_⟩
  --> ⊢ ∫ (x : ℝ), gs k a x = mom k * (1 / √a) ^ (k + 1)
  have R (k : ℕ) : k * (∫ r, gs (k-1) a r) - 2*a*∫ r, gs (k+1) a r = 0 :=
    have H := ((HI.of (gs_i (k-1) h)).mul k).sub ((HI.of (gs_i (k+1) h)).mul (2*a))
    H.e.symm.trans (integral_eq_zero_of_hasDerivAt_of_integrable (gs_d k a) H.i (gs_i k h))
  induction k using Nat.twoStepInduction with
  --> ⊢ ∫ (x : ℝ), gs 0 a x = mom 0 * (1 / √a) ^ (0 + 1)
  | zero => rw [mom]; simp only [gs, pow_zero, one_mul, integral_gaussian]; simp [sqrt_div' _ h.le]; /-> ⊢ √π / √a = √π * (√a)⁻¹ -/ ring
  --> ⊢ ∫ (x : ℝ), gs 1 a x = mom 1 * (1 / √a) ^ (1 + 1)
  | one => rw [mom]; /-> ⊢ ∫ (x : ℝ), gs 1 a x = (if 1 = 0 then √π else if 1 = 1 then 0 else ↑(1 - 1) / 2 * mom (1 - 2)) * (1 / √a) ^ (1 + 1) -/ simpa [h.ne'] using R 0
  | more n i _ =>
    --> n : ℕ;  i : ∫ (x : ℝ), gs n a x = mom n * (1 / √a) ^ (n + 1)
    --> a✝ : ∫ (x : ℝ), gs (n + 1) a x = mom (n + 1) * (1 / √a) ^ (n + 1 + 1)
    --> ⊢ ∫ (x : ℝ), gs (n + 2) a x = mom (n + 2) * (1 / √a) ^ (n + 2 + 1)
    have := R (n+1)
    --> this : (↑(n + 1) * ∫ (r : ℝ), gs (n + 1 - 1) a r) - 2 * a * ∫ (r : ℝ), gs (n + 1 + 1) a r = 0
    rw [Nat.add_sub_cancel, i] at this
    --> this : ↑(n + 1) * (mom n * (1 / √a) ^ (n + 1)) - 2 * a * ∫ (r : ℝ), gs (n + 1 + 1) a r = 0
    rw [mom, show (1/√a)^(n+2+1) = (1/√a)^(n+1) / a by rw [show n+2+1 = n+1+2 from rfl, pow_add _ _ 2, div_pow _ _ 2, sq_sqrt h.le]; /-> ⊢ (1 / √a) ^ (n + 1) * (1 ^ 2 / a) = (1 / √a) ^ (n + 1) / a -/ ring]
    --> ⊢ ∫ (x : ℝ), gs (n + 2) a x = (if n + 2 = 0 then √π else if n + 2 = 1 then 0 else ↑(n + 2 - 1) / 2 * mom (n + 2 - 2)) * ((1 / √a) ^ (n + 1) / a)
    generalize (1/√a)^(n+1) = t at *
    --> t : ℝ;  i : ∫ (x : ℝ), gs n a x = mom n * t
    --> this : ↑(n + 1) * (mom n * t) - 2 * a * ∫ (r : ℝ), gs (n + 1 + 1) a r = 0
    --> ⊢ ∫ (x : ℝ), gs (n + 2) a x = … * (t / a)
    simp at this ⊢; field_simp; /-> this : (↑n + 1) * (mom n * t) - 2 * a * ∫ (r : ℝ), gs (n + 1 + 1) a r = 0  ⊢ (∫ (x : ℝ), gs (n + 2) a x) * 2 * a = (↑n + 1) * mom n * t -/ linarith
lemma gs_tail (k : ℕ) {a : ℝ} (h : 0 < a) (r : ℝ) : HI (volume.restrict (Set.Ioi r)) (gs k a) (tailJ k a r) := by
  refine ⟨(gs_i k h).restrict, ?_⟩
  --> ⊢ ∫ (x : ℝ) in Set.Ioi r, gs k a x = tailJ k a r
  have R (k : ℕ) : k * (∫ r in Set.Ioi r, gs (k-1) a r) - 2*a*∫ r in Set.Ioi r, gs (k+1) a r = 0 - gs k a r :=
    have H := ((HI.of ((gs_i (k-1) h).restrict (s := Set.Ioi r))).mul k).sub ((HI.of (gs_i (k+1) h).restrict).mul (2*a))
    H.e.symm.trans (integral_Ioi_of_hasDerivAt_of_tendsto' (fun x _ => gs_d k a x) H.i
      (tendsto_zero_of_hasDerivAt_of_integrableOn_Ioi (fun x _ => gs_d k a x) H.i (gs_i k h).restrict))
  induction k using Nat.twoStepInduction with
  | zero =>
    --> ⊢ ∫ (x : ℝ) in Set.Ioi r, gs 0 a x = tailJ 0 a r
    have A := intervalIntegral.integral_interval_add_Ioi (a := 0) (b := r) (gs_i 0 h).integrableOn (gs_i 0 h).integrableOn
    --> A : (∫ (x : ℝ) in 0..r, gs 0 a x) + ∫ (x : ℝ) in Set.Ioi r, gs 0 a x ∂volume = ∫ (x : ℝ) in Set.Ioi 0, gs 0 a x ∂volume
    have B := intervalIntegral.mul_integral_comp_mul_left (a := 0) (b := r) (c := √a) (f := fun t => exp (-t^2))
    --> B : √a * ∫ (x : ℝ) in 0..r, rexp (-(√a * x) ^ 2) = ∫ (x : ℝ) in √a * 0..√a * r, rexp (-x ^ 2)
    simp only [mul_pow, sq_sqrt h.le, mul_zero, ← neg_mul] at B
    --> B : √a * ∫ (x : ℝ) in 0..r, rexp (-a * x ^ 2) = ∫ (x : ℝ) in 0..√a * r, rexp (-x ^ 2)
    simp only [gs, pow_zero, one_mul, integral_gaussian_Ioi] at A ⊢
    --> A : (∫ (x : ℝ) in 0..r, rexp (-a * x ^ 2)) + ∫ (x : ℝ) in Set.Ioi r, rexp (-a * x ^ 2) ∂volume = √(π / a) / 2
    --> ⊢ ∫ (x : ℝ) in Set.Ioi r, rexp (-a * x ^ 2) = tailJ 0 a r
    rw [tailJ, Numerics.erf, ← B, eq_sub_of_add_eq' A, sqrt_div' _ h.le]; simp; /-> ⊢ √π / √a / 2 - ∫ (x : ℝ) in 0..r, rexp (-(a * x ^ 2)) = √π / √a / 2 * (1 - 2 / √π * (√a * ∫ (x : ℝ) in 0..r, rexp (-(a * x ^ 2)))) -/ field_simp
  --> ⊢ ∫ (x : ℝ) in Set.Ioi r, gs 1 a x = tailJ 1 a r
  | one => have := R 0; rw [tailJ]; simp [gs.eq_1 0] at this ⊢; field_simp; /-> this : 2 * a * ∫ (r : ℝ) in Set.Ioi r, gs 1 a r = rexp (-(a * r ^ 2))  ⊢ (∫ (x : ℝ) in Set.Ioi r, gs 1 a x) * a * 2 = rexp (-(a * r ^ 2)) -/ linarith
  | more n i _ =>
    --> n : ℕ;  i : ∫ (x : ℝ) in Set.Ioi r, gs n a x = tailJ n a r
    --> a✝ : ∫ (x : ℝ) in Set.Ioi r, gs (n + 1) a x = tailJ (n + 1) a r
    --> ⊢ ∫ (x : ℝ) in Set.Ioi r, gs (n + 2) a x = tailJ (n + 2) a r
    have := R (n+1)
    --> this : (↑(n + 1) * ∫ (r : ℝ) in Set.Ioi r, gs (n + 1 - 1) a r) - 2 * a * ∫ (r : ℝ) in Set.Ioi r, gs (n + 1 + 1) a r = 0 - gs (n + 1) a r
    rw [Nat.add_sub_cancel, i, gs] at this
    --> this : ↑(n + 1) * tailJ n a r - … = 0 - r ^ (n + 1) * rexp (-a * r ^ 2)
    rw [tailJ]; simp at this ⊢; field_simp; /-> this : (↑n + 1) * tailJ n a r - … = -(r ^ (n + 1) * rexp (-(a * r ^ 2)))  ⊢ (∫ (x : ℝ) in Set.Ioi r, gs (n + 2) a x) * a * 2 = r ^ (n + 1) * rexp (-(a * r ^ 2)) + (↑n + 1) * tailJ n a r -/ linarith
lemma gs_cell (k : ℕ) {a r R : ℝ} (h : 0 < a) (l : r ≤ R) : HI (volume.restrict (Set.Ioc r R)) (gs k a) (tailJ k a r - tailJ k a R) := by
  refine ⟨(gs_i k h).restrict, ?_⟩
  --> ⊢ ∫ (x : ℝ) in Set.Ioc r R, gs k a x = tailJ k a r - tailJ k a R
  rw [← (gs_tail k h r).e, ← (gs_tail k h R).e, ← intervalIntegral.integral_of_le l, ← intervalIntegral.integral_interval_add_Ioi (a := r) (b := R) (gs_i k h).integrableOn (gs_i k h).integrableOn]; /-> ⊢ ∫ (x : ℝ) in r..R, gs k a x = (∫ (x : ℝ) in r..R, gs k a x) + ∫ (x : ℝ) in Set.Ioi R, gs k a x ∂volume - ∫ (x : ℝ) in Set.Ioi R, gs k a x -/ ring
def KOk (p q a b : ℝ) := 2*b < p ∧ 2*b < q ∧ -2*a < p ∧ -2*a < q
def krho (p q a b : ℝ) := ku p q a b * kv q a b * (a+b)
lemma meh1 {p q a b : ℝ} (h : KOk p q a b) (i j : ℕ) : HI (volume : Measure (ℝ×ℝ))
   (fun z => z.1^i*z.2^j*exp (-p*z.1^2-q*z.2^2-a*(z.1-z.2)^2+b*(z.1+z.2)^2))
   (ku p q a b^(i+1) * kv q a b^(j+1) * ∑ n ∈ range (j+1), mom (i+n) * mq j n * krho p q a b^n) := by
  obtain ⟨h1,h2,h3,h4⟩ := h
  --> h1 : 2 * b < p;  h2 : 2 * b < q;  h3 : -2 * a < p;  h4 : -2 * a < q
  have B : 0 < q+a-b := by linarith
  have A : 0 < p+a-b-(a+b)^2/(q+a-b) := by
    rw [sub_pos, div_lt_iff₀ B]; /-> ⊢ (a + b) ^ 2 < (p + a - b) * (q + a - b) -/ nlinarith [mul_pos (sub_pos.2 h1) (sub_pos.2 h4), mul_pos (sub_pos.2 h2) (sub_pos.2 h3)]
  obtain ⟨s, hs⟩ : ∃ s, s = (a+b)/(q+a-b) := ⟨_, rfl⟩
  have m : MeasurePreserving (fun z : ℝ×ℝ => (z.1, z.2 - s*z.1)) (volume.prod volume) (volume.prod volume) :=
    (MeasurePreserving.id volume).skew_product (g := fun x y => y - s*x) (by fun_prop) (.of_forall fun x => map_sub_right_eq_self _ _)
  refine ((HI.rs (j+1) fun n _ => ((gs_all (i+n) A).prod (gs_all (j-n) B)).mul (j.choose n * s^n)).comp m).cv (fun z => ?_) ?_
  --> z : ℝ × ℝ
  --> ⊢ … = ∑ i_1 ∈ range (j + 1), ↑(j.choose i_1) * s ^ i_1 * (gs (i + i_1) (p + a - b - (a + b) ^ 2 / (q + a - b)) (z.1, z.2 - s * z.1).1 * gs (j - i_1) (q + a - b) (z.1, z.2 - s * z.1).2)
  · have e : -p*z.1^2-q*z.2^2-a*(z.1-z.2)^2+b*(z.1+z.2)^2 = -(p+a-b-(a+b)^2/(q+a-b))*z.1^2 + -(q+a-b)*(z.2-s*z.1)^2 := by rw [hs]; field_simp; /-> ⊢ (-(p * z.1 ^ 2) - q * z.2 ^ 2 - a * (z.1 - z.2) ^ 2 + b * (z.1 + z.2) ^ 2) * (q + a - b) = -(z.1 ^ 2 * ((p + a - b) * (q + a - b) - (a + b) ^ 2)) + -(z.2 * (q + a - b) - z.1 * (a + b)) ^ 2 -/ ring
    rw [e, exp_add, show z.2^j = (s*z.1+(z.2-s*z.1))^j by simp, add_pow, mul_sum, sum_mul]
    --> ⊢ ∑ i_1 ∈ range (j + 1), z.1 ^ i * ((s * z.1) ^ i_1 * (z.2 - s * z.1) ^ (j - i_1) * ↑(j.choose i_1)) * (rexp (-… * z.1 ^ 2) * rexp (-(q + a - b) * (z.2 - s * z.1) ^ 2)) = ∑ i_1 ∈ range (j + 1), ↑(j.choose i_1) * s ^ i_1 * (gs (i + i_1) (p + a - b - (a + b) ^ 2 / (q + a - b)) (z.1, z.2 - s * z.1).1 * …)
    unfold gs; /-> ⊢ … = ∑ i_1 ∈ range (j + 1), ↑(j.choose i_1) * s ^ i_1 * ((z.1, z.2 - s * z.1).1 ^ (i + i_1) * rexp (-… * (z.1, z.2 - s * z.1).1 ^ 2) * ((z.1, z.2 - s * z.1).2 ^ (j - i_1) * rexp (-(q + a - b) * (z.1, z.2 - s * z.1).2 ^ 2))) -/ scr
  --> ⊢ … * … = ∑ i_1 ∈ range (j + 1), ↑(j.choose i_1) * s ^ i_1 * (mom (i + i_1) * (1 / √(p + a - b - (a + b) ^ 2 / (q + a - b))) ^ (i + i_1 + 1) * (mom (j - i_1) * (1 / √(q + a - b)) ^ (j - i_1 + 1)))
  · rw [mul_sum]; refine rs_congr fun n hn => ?_
    --> n : ℕ;  hn : n < j + 1
    --> ⊢ … * (mom (i + n) * mq j n * krho p q a b ^ n) = ↑(j.choose n) * s ^ n * (mom (i + n) * … ^ (i + n + 1) * (mom (j - n) * (1 / √(q + a - b)) ^ (j - n + 1)))
    obtain ⟨k, rfl⟩ := Nat.exists_eq_add_of_le (Nat.le_of_lt_succ hn)
    --> k : ℕ;  hn : n < n + k + 1
    --> ⊢ ku p q a b ^ (i + 1) * kv q a b ^ (n + k + 1) * (mom (i + n) * mq (n + k) n * krho p q a b ^ n) = ↑((n + k).choose n) * s ^ n * (… * (mom (n + k - n) * (1 / √(q + a - b)) ^ (n + k - n + 1)))
    have : s = (a+b)*kv q a b^2 := by rw [hs, kv, div_pow, sq_sqrt B.le]; /-> ⊢ (a + b) / (q + a - b) = (a + b) * (1 ^ 2 / (q + a - b)) -/ ring
    rw [this, ← show ku p q a b = 1/√(p+a-b-(a+b)^2/(q+a-b)) from rfl, ← show kv q a b = 1/√(q+a-b) from rfl, krho, mq, Nat.add_sub_cancel_left]
    --> ⊢ … * (mom (i + n) * (↑((n + k).choose n) * mom k) * (ku p q a b * kv q a b * (a + b)) ^ n) = ↑((n + k).choose n) * ((a + b) * kv q a b ^ 2) ^ n * (mom (i + n) * ku p q a b ^ (i + n + 1) * (mom k * kv q a b ^ (k + 1)))
    generalize a+b = w; /-> w : ℝ  ⊢ … * (… * (ku p q a b * kv q a b * w) ^ n) = ↑((n + k).choose n) * (w * kv q a b ^ 2) ^ n * … -/ ring
open Polynomial in
lemma conv3 (f : Fin 3 → ℕ → ℝ) (j : Fin 3 → ℕ) (h : ∀ k n, j k < n → f k n = 0) (r : ℝ) :
   ∏ k, ∑ n ∈ range (j k+1), f k n * r^n = ∑ n ∈ range (j 0+j 1+j 2+1), (∑ x ∈ range (n+1), ∑ y ∈ range (n-x+1), f 0 x * (f 1 y * f 2 (n-x-y))) * r^n := by
  have this (k : Fin 3) : ∃ P : ℝ[X], ∀ n, P.coeff n = f k n := ⟨∑ n ∈ range (j k+1), monomial n (f k n), fun n => by
    --> k : Fin 3;  n : ℕ  ⊢ (∑ n ∈ range (j k + 1), (monomial n) (f k n)).coeff n = f k n
    simp [coeff_monomial]; /-> ⊢ j k < n → 0 = f k n -/ exact fun H => (h k n H).symm⟩
  choose P hP using this
  --> P : Fin 3 → ℝ[X];  hP : ∀ (k : Fin 3) (n : ℕ), (P k).coeff n = f k n
  have d (k) : (P k).natDegree ≤ j k := natDegree_le_iff_coeff_eq_zero.2 fun n hn => by rw [hP, h k n hn]
  have := eval_eq_sum_range' (Nat.lt_succ_of_le (natDegree_mul_le_of_le (d 0) (natDegree_mul_le_of_le (d 1) (d 2)))) r
  --> this : eval r (P 0 * (P 1 * P 2)) = ∑ i ∈ range (j 0 + (j 1 + j 2)).succ, (P 0 * (P 1 * P 2)).coeff i * r ^ i
  simp only [eval_mul, fun k => eval_eq_sum_range' (Nat.lt_succ_of_le (d k)) r, coeff_mul, Nat.sum_antidiagonal_eq_sum_range_succ_mk, hP] at this
  --> this : (∑ x ∈ range (j 0).succ, f 0 x * r ^ x) * ((∑ x ∈ range (j 1).succ, f 1 x * r ^ x) * ∑ x ∈ range (j 2).succ, f 2 x * r ^ x) = ∑ x ∈ range (j 0 + (j 1 + j 2)).succ, (∑ x_1 ∈ range x.succ, f 0 x_1 * ∑ x_2 ∈ range (x - x_1).succ, f 1 x_2 * f 2 (x - x_1 - x_2)) * r ^ x
  rw [Fin.prod_univ_three, mul_assoc, this]; /-> ⊢ ∑ x ∈ range (j 0 + (j 1 + j 2)).succ, (∑ x_1 ∈ range x.succ, f 0 x_1 * ∑ x_2 ∈ range (x - x_1).succ, f 1 x_2 * f 2 (x - x_1 - x_2)) * r ^ x = … -/ simp only [mul_sum, Nat.succ_eq_add_one, add_assoc]
lemma nsq (x : Space) : ‖x‖^2 = x 0^2+x 1^2+x 2^2 := by simp [EuclideanSpace.norm_sq_eq, Fin.sum_univ_three]
def kern (a b : ℝ) (z : Space×Space) := exp (-a*‖z.1-z.2‖^2+b*‖z.1+z.2‖^2)
def kpre (d e : ℕ) (p q a b : ℝ) := ku p q a b^(d+3) * kv q a b^(e+3)
lemma meh3 {p q a b : ℝ} (h : KOk p q a b) (i j : Fin 3 → ℕ) {d e : ℕ} (hd : i 0+i 1+i 2 = d) (he : j 0+j 1+j 2 = e) : HI (volume : Measure (Space×Space))
   (fun z => (∏ k, z.1 k^i k)*(∏ k, z.2 k^j k)*(exp (-p*‖z.1‖^2)*exp (-q*‖z.2‖^2)*kern a b z))
   (kpre d e p q a b * ∑ n ∈ range (e+1), (∑ x ∈ range (n+1), ∑ y ∈ range (n-x+1), mom (i 0+x) * mq (j 0) x * (mom (i 1+y) * mq (j 1) y * (mom (i 2+(n-x-y)) * mq (j 2) (n-x-y)))) * krho p q a b^n) := by
  subst hd he
  --> ⊢ HI volume … (kpre (i 0 + i 1 + i 2) (j 0 + j 1 + j 2) p q a b * ∑ n ∈ range (j 0 + j 1 + j 2 + 1), …)
  refine (((HI.pi fun k => meh1 h (i k) (j k)).comp (volume_measurePreserving_arrowProdEquivProdArrow ℝ ℝ (Fin 3)).symm).comp ((PiLp.volume_preserving_ofLp (Fin 3)).prod (PiLp.volume_preserving_ofLp (Fin 3)))).cv (fun z => ?_) ?_
  --> z : WithLp 2 (Fin 3 → ℝ) × WithLp 2 (Fin 3 → ℝ)  ⊢ (long)
  · simp only [prod_mul_distrib, ← exp_sum, kern, ← exp_add]
    congr 2
    simp [nsq, Fin.sum_univ_three, MeasurableEquiv.arrowProdEquivProdArrow]; ring
  --> ⊢ … * … = ∏ i_1, ku p q a b ^ (i i_1 + 1) * kv q a b ^ (j i_1 + 1) * ∑ n ∈ range (j i_1 + 1), mom (i i_1 + n) * mq (j i_1) n * krho p q a b ^ n
  · rw [prod_mul_distrib, conv3 _ _ (fun k n hn => by simp [mq, Nat.choose_eq_zero_of_lt hn])]
    --> ⊢ … = (∏ x, ku p q a b ^ (i x + 1) * kv q a b ^ (j x + 1)) * ∑ n ∈ range (j 0 + j 1 + j 2 + 1), (∑ x ∈ range (n + 1), ∑ y ∈ range (n - x + 1), mom (i 0 + x) * mq (j 0) x * (mom (i 1 + y) * mq (j 1) y * (mom (i 2 + (n - x - y)) * mq (j 2) (n - x - y)))) * krho p q a b ^ n
    congr 1; rw [Fin.prod_univ_three, kpre]; /-> ⊢ ku p q a b ^ (i 0 + i 1 + i 2 + 3) * kv q a b ^ (j 0 + j 1 + j 2 + 3) = ku p q a b ^ (i 0 + 1) * kv q a b ^ (j 0 + 1) * (ku p q a b ^ (i 1 + 1) * kv q a b ^ (j 1 + 1)) * (ku p q a b ^ (i 2 + 1) * kv q a b ^ (j 2 + 1)) -/ ring
def pg (a : ℕ) (α : ℝ) (x : Space) := Y a x * exp (-α*‖x‖^2)
lemma pg_trial (a : ℕ) {α : ℝ} (h : 0 < α) : Trial (pg a α) := by unfold pg; /-> ⊢ Trial fun x => Y a x * rexp (-α * ‖x‖ ^ 2) -/ fun_prop (disch := positivity)
lemma mehler {a1 a2 a3 a4 : ℕ} {x1 x2 x3 x4 a b : ℝ} (h1 : a1 < 49) (h2 : a2 < 49) (h3 : a3 < 49) (h4 : a4 < 49) (h : KOk (x1+x3) (x2+x4) a b) :
   HI (volume : Measure (Space×Space)) (fun z => pg a1 x1 z.1 * pg a2 x2 z.2 * (pg a3 x3 z.1 * pg a4 x4 z.2) * kern a b z)
    (kpre (yl a1+yl a3) (yl a2+yl a4) (x1+x3) (x2+x4) a b * ∑ n ∈ range (yl a2+yl a4+1), angA a1 a2 a3 a4 n * krho (x1+x3) (x2+x4) a b^n) := by
  refine (HI.rs (yt a1) fun k1 g1 => HI.rs (yt a3) fun k3 g3 => HI.rs (yt a2) fun k2 g2 => HI.rs (yt a4) fun k4 g4 =>
    (meh3 h (fun i => ye a1 k1 i+ye a3 k3 i) (fun i => ye a2 k2 i+ye a4 k4 i) (d := yl a1+yl a3) (e := yl a2+yl a4)
     (by have := ye_sum _ h1 _ g1; have := ye_sum _ h3 _ g3; simp; omega) (by have := ye_sum _ h2 _ g2; have := ye_sum _ h4 _ g4; simp; omega)).mul (yc a1 k1*yc a3 k3*yc a2 k2*yc a4 k4)).cv (fun z => ?_) ?_
  --> z : Space × Space
  --> ⊢ … = ∑ i ∈ range (yt a1), ∑ i_1 ∈ range (yt a3), ∑ i_2 ∈ range (yt a2), ∑ i_3 ∈ range (yt a4), yc a1 i * yc a3 i_1 * yc a2 i_2 * yc a4 i_3 * (((∏ k, z.1.ofLp k ^ (ye a1 i ↑k + ye a3 i_1 ↑k)) * ∏ k, z.2.ofLp k ^ (ye a2 i_2 ↑k + ye a4 i_3 ↑k)) * (rexp (-(x1 + x3) * ‖z.1‖ ^ 2) * rexp (-(x2 + x4) * ‖z.2‖ ^ 2) * kern a b z))
  · trans Y a1 z.1 * (Y a3 z.1 * (Y a2 z.2 * (Y a4 z.2 * (exp (-(x1+x3)*‖z.1‖^2)*exp (-(x2+x4)*‖z.2‖^2)*kern a b z))))
    --> ⊢ … = Y a1 z.1 * (Y a3 z.1 * (Y a2 z.2 * (Y a4 z.2 * …)))
    · simp only [pg, neg_add, add_mul, exp_add]; /-> ⊢ Y a1 z.1 * rexp (-x1 * ‖z.1‖ ^ 2) * (Y a2 z.2 * rexp (-x2 * ‖z.2‖ ^ 2)) * (Y a3 z.1 * rexp (-x3 * ‖z.1‖ ^ 2) * (Y a4 z.2 * rexp (-x4 * ‖z.2‖ ^ 2))) * kern a b z = Y a1 z.1 * (Y a3 z.1 * (Y a2 z.2 * (Y a4 z.2 * (rexp (-x1 * ‖z.1‖ ^ 2) * rexp (-x3 * ‖z.1‖ ^ 2) * (rexp (-x2 * ‖z.2‖ ^ 2) * rexp (-x4 * ‖z.2‖ ^ 2)) * kern a b z)))) -/ ring
    --> ⊢ Y a1 z.1 * (Y a3 z.1 * (Y a2 z.2 * (Y a4 z.2 * …))) = ∑ i ∈ range (yt a1), ∑ i_1 ∈ range (yt a3), ∑ i_2 ∈ range (yt a2), ∑ i_3 ∈ range (yt a4), yc a1 i * yc a3 i_1 * yc a2 i_2 * yc a4 i_3 * (((∏ k, z.1.ofLp k ^ (ye a1 i ↑k + ye a3 i_1 ↑k)) * ∏ k, z.2.ofLp k ^ (ye a2 i_2 ↑k + ye a4 i_3 ↑k)) * (rexp (-(x1 + x3) * ‖z.1‖ ^ 2) * rexp (-(x2 + x4) * ‖z.2‖ ^ 2) * kern a b z))
    simp only [Y_poly, h1, h2, h3, h4, sum_mul]; simp only [mul_sum, pow_add, prod_mul_distrib]; scr
  · simp only [angA, angP, angQ, sum_mul]; simp only [mul_sum, sum_mul]
    simp only [← sum_product' (range (yt a2)) (range (yt a4))]
    simp only [← sum_product' (range (yt a3)), ← sum_product' (range (yt a1))]
    symm
    iterate 3 (rw [sum_comm]; sc _i _h)
    --> _h✝¹ : _i✝¹ ∈ range (yl a2 + yl a4 + 1);  _h✝ : _i✝ ∈ range (_i✝¹ + 1);  _i : ℕ
    --> _h : _i ∈ range (_i✝¹ - _i✝ + 1)  ⊢ (long)
    sc k _h; simp only [Fin.val_zero, Fin.val_one, Fin.val_two]; /-> k : ℕ × ℕ × ℕ × ℕ;  _h : k ∈ range (yt a1) ×ˢ range (yt a3) ×ˢ range (yt a2) ×ˢ range (yt a4)  ⊢ (long) -/ ring
lemma pg_th {a : ℕ} (h : a < 49) (α : ℝ) (x : Space) : pg a α x = timesHarmonic (gs (yl a) α) (yl a) (yz a) x := by
  unfold gs; /-> ⊢ pg a α x = timesHarmonic (fun r => r ^ yl a * rexp (-α * r ^ 2)) (yl a) (yz a) x -/ rw [timesHarmonic_pow_mul (yz_mem a h), pg, Y, mul_comm]
lemma pg_pot {a b : ℕ} (ha : a < 49) (hb : b < 49) {α β : ℝ} (h1 : 0 < α) (h2 : 0 < β) (V : ℝ → ℝ) (hV : Weight fun x : Space => V ‖x‖) :
   ∫ x, V ‖x‖ * (pg a α x * pg b β x) = if a = b then ∫ r in Set.Ioi 0, V r * gs (2*yl a+2) (α+β) r else 0 := by
  have t1 := pg_trial a h1; have t2 := pg_trial b h2
  --> t1 : Trial (pg a α);  t2 : Trial (pg b β)
  have I : Integrable fun x => V ‖x‖ * (pg a α x * pg b β x) := (hV.mul_rapid (by fun_prop)).integrable
  have e (x) : V ‖x‖ * (pg a α x * pg b β x) = timesHarmonic (fun r => V r * gs (yl a) α r) (yl a) (yz a) x * timesHarmonic (gs (yl b) β) (yl b) (yz b) x := by
    rw [pg_th ha, pg_th hb]; unfold timesHarmonic; /-> ⊢ V ‖x‖ * (gs (yl a) α ‖x‖ * solidHarmonic (yl a) (yz a) (‖x‖⁻¹ • x) * (gs (yl b) β ‖x‖ * solidHarmonic (yl b) (yz b) (‖x‖⁻¹ • x))) = (fun r => V r * gs (yl a) α r) ‖x‖ * solidHarmonic (yl a) (yz a) (‖x‖⁻¹ • x) * (gs (yl b) β ‖x‖ * solidHarmonic (yl b) (yz b) (‖x‖⁻¹ • x)) -/ ring
  simp only [e] at I ⊢
  --> I : Integrable (fun x => timesHarmonic (fun r => V r * gs (yl a) α r) (yl a) (yz a) x * timesHarmonic (gs (yl b) β) (yl b) (yz b) x) volume
  --> ⊢ ∫ (x : Space), timesHarmonic (fun r => V r * gs (yl a) α r) (yl a) (yz a) x * timesHarmonic (gs (yl b) β) (yl b) (yz b) x = …
  rw [integral_timesHarmonic_mul_timesHarmonic (yz_mem a ha) (yz_mem b hb) I]
  --> ⊢ (if yl a = yl b ∧ yz a = yz b then ∫ (r : ℝ) in Set.Ioi 0, r ^ 2 * (V r * gs (yl a) α r * gs (yl b) β r) else 0) = …
  by_cases h : a = b
  --> h : a = b
  · subst h; simp only [and_self, if_true, mul_assoc, gs_mul]; congr 1; ext r; unfold gs; /-> hb : a < 49;  t2 : Trial (pg a β);  e : ∀ (x : Space), V ‖x‖ * (pg a α x * pg a β x) = … * timesHarmonic (gs (yl a) β) (yl a) (yz a) x;  I : Integrable (fun x => … * timesHarmonic (gs (yl a) β) (yl a) (yz a) x) volume;  r : ℝ  ⊢ r ^ 2 * (V r * (r ^ (yl a + yl a) * rexp (-(α + β) * r ^ 2))) = V r * (r ^ (2 * yl a + 2) * rexp (-(α + β) * r ^ 2)) -/ ring
  --> h : ¬a = b
  · rw [if_neg h, if_neg]; rintro ⟨p, q⟩; simp only [yz, p] at q; /-> p : yl a = yl b;  q : ↑a - ↑(yl b * (yl b + 1)) = ↑b - ↑(yl b * (yl b + 1))  ⊢ False -/ omega
lemma pg_ov {a b : ℕ} (ha : a < 49) (hb : b < 49) {α β : ℝ} (h1 : 0 < α) (h2 : 0 < β) :
   ∫ x, pg a α x * pg b β x = if a = b then tailJ (2*yl a+2) (α+β) 0 else 0 := by
  simpa [(gs_tail _ (add_pos h1 h2) 0).e] using pg_pot ha hb h1 h2 (fun _ => 1) (by fun_prop)
end
end

-- Module Base
def Base.Facts : Prop :=
  (∀ «s» : ℕ, «s» < (47 : ℕ) → (((Numerics.«sl» «s») < (7 : ℕ)) ∧ ((0.31 : ℝ) < (Numerics.«sal» «s»)))) ∧
  True
section
open QM Numerics Finset Real
noncomputable section
abbrev Ob := (_ : ℕ) × ℕ
irreducible_def OO : Finset Ob := (range 47).sigma fun s => As (sl s)
lemma sum_OO (f : Ob → ℝ) : ∑ p ∈ OO, f p = ∑ s ∈ range 47, ∑ a ∈ As (sl s), f ⟨s,a⟩ := by rw [OO_def, sum_sigma]
def orb (c : Space) (p : Ob) (x : Space) := snr p.1 * pg p.2 (sal p.1) (x-c)
def L1 (K : ℕ → ℕ → ℝ) (G : Ob → Ob → ℝ) := ∑ p ∈ OO, ∑ r ∈ OO, (if p.2 = r.2 then K p.1 r.1 else 0) * G p r
variable (hB : Base.Facts)
include hB
lemma sl_lt {s} (h : s < 47) : sl s < 7 := (hB.1 s h).1
lemma sal_gt {s} (h : s < 47) : 0.31 < sal s := (hB.1 s h).2
lemma sal_pos {s} (h : s < 47) : 0 < sal s := by linarith [sal_gt hB h]
lemma mO {p : Ob} (h : p ∈ OO) : p.1 < 47 ∧ p.2 < 49 ∧ yl p.2 = sl p.1 := by
  rw [OO_def, mem_sigma, mem_range] at h; /-> h : p.fst < 47 ∧ p.snd ∈ As (sl p.fst) -/ exact ⟨h.1, (mem_As (sl_lt hB h.1)).1 h.2⟩
lemma cardO : OO.card ≤ 611 := by
  rw [OO_def, card_sigma]
  --> ⊢ ∑ a ∈ range 47, #(As (sl a)) ≤ 611
  refine (sum_le_card_nsmul _ _ 13 fun s hs => card_image_le.trans ?_).trans (by simp)
  --> s : ℕ;  hs : s ∈ range 47  ⊢ #(range (2 * sl s + 1)) ≤ 13
  have := sl_lt hB (mem_range.1 hs); simp; /-> this : sl s < 7  ⊢ 2 * sl s < 13 -/ omega
lemma orb_t (c) {p : Ob} (h : p ∈ OO) : Trial (orb c p) := by
  have := pg_trial p.2 (sal_pos hB (mO hB h).1); unfold orb; /-> this : Trial (pg p.snd (sal p.fst))  ⊢ Trial fun x => snr p.fst * pg p.snd (sal p.fst) (x - c) -/ fun_prop
lemma L1_eq (K G) : L1 K G = ∑ a ∈ range 49, ∑ s ∈ range 47, ∑ t ∈ range 47, K s t * if yl a = sl s ∧ yl a = sl t then G ⟨s,a⟩ ⟨t,a⟩ else 0 := by
  simp only [L1, sum_OO]; rw [sum_comm (s := range 49)]
  --> ⊢ ∑ x ∈ range 47, ∑ x_1 ∈ As (sl x), ∑ x_2 ∈ range 47, ∑ x_3 ∈ As (sl x_2), (if x_1 = x_3 then K x x_2 else 0) * G ⟨x, x_1⟩ ⟨x_2, x_3⟩ = ∑ y ∈ range 47, ∑ x ∈ range 49, ∑ t ∈ range 47, K y t * if yl x = sl y ∧ yl x = sl t then G ⟨y, x⟩ ⟨t, x⟩ else 0
  refine rs_congr fun s hs => ?_
  --> s : ℕ;  hs : s < 47
  --> ⊢ ∑ x ∈ As (sl s), ∑ x_1 ∈ range 47, ∑ x_2 ∈ As (sl x_1), (if x = x_2 then K s x_1 else 0) * G ⟨s, x⟩ ⟨x_1, x_2⟩ = ∑ x ∈ range 49, ∑ t ∈ range 47, K s t * if yl x = sl s ∧ yl x = sl t then G ⟨s, x⟩ ⟨t, x⟩ else 0
  rw [sum_comm, sum_comm (s := range 49)]
  --> ⊢ ∑ y ∈ range 47, ∑ x ∈ As (sl s), ∑ x_1 ∈ As (sl y), (if x = x_1 then K s y else 0) * G ⟨s, x⟩ ⟨y, x_1⟩ = ∑ y ∈ range 47, ∑ x ∈ range 49, K s y * if yl x = sl s ∧ yl x = sl y then G ⟨s, x⟩ ⟨y, x⟩ else 0
  refine rs_congr fun t ht => ?_
  --> t : ℕ;  ht : t < 47
  --> ⊢ ∑ x ∈ As (sl s), ∑ x_1 ∈ As (sl t), (if x = x_1 then K s t else 0) * G ⟨s, x⟩ ⟨t, x_1⟩ = ∑ x ∈ range 49, K s t * if yl x = sl s ∧ yl x = sl t then G ⟨s, x⟩ ⟨t, x⟩ else 0
  rw [As_eq _ (sl_lt hB hs), sum_filter]
  --> ⊢ (∑ a ∈ range 49, if yl a = sl s then ∑ x ∈ As (sl t), (if a = x then K s t else 0) * G ⟨s, a⟩ ⟨t, x⟩ else 0) = …
  refine rs_congr fun a ha => ?_
  --> a : ℕ;  ha : a < 49
  --> ⊢ (if yl a = sl s then … else 0) = K s t * if yl a = sl s ∧ yl a = sl t then G ⟨s, a⟩ ⟨t, a⟩ else 0
  simp [mem_As (sl_lt hB ht), ha, ite_and]
omit hB in
lemma ab_sum {ι : Type*} {s : Finset ι} {f g : ι → ℝ} {e : ℝ} {n : ℕ} (hn : s.card ≤ n) (h : ∀ i ∈ s, |f i - g i| ≤ e) (he : 0 ≤ e := by positivity) : |∑ i ∈ s, f i - ∑ i ∈ s, g i| ≤ n * e := by
  rw [← sum_sub_distrib]; refine (abs_sum_le_sum_abs _ _).trans ((sum_le_card_nsmul _ _ _ h).trans ?_)
  --> ⊢ #s • e ≤ ↑n * e
  rw [nsmul_eq_mul]; /-> ⊢ ↑(#s) * e ≤ ↑n * e -/ gcongr
omit hB in
lemma ab_s {ι : Type*} {s : Finset ι} {f g e : ι → ℝ} (h : ∀ i ∈ s, |f i - g i| ≤ e i) : |∑ i ∈ s, f i - ∑ i ∈ s, g i| ≤ ∑ i ∈ s, e i := by
  rw [← sum_sub_distrib]; exact (abs_sum_le_sum_abs _ _).trans (sum_le_sum h)
omit hB in
lemma ab_l {a b c e k : ℝ} (hc : |c| ≤ k) (h : |a-b| ≤ e) : |c*a-c*b| ≤ k*e := by
  rw [← mul_sub, abs_mul]; /-> ⊢ |c| * |a - b| ≤ k * e -/ exact mul_le_mul hc h (abs_nonneg _) ((abs_nonneg _).trans hc)
omit hB in
lemma ab_r {a b c e k : ℝ} (hc : |c| ≤ k) (h : |a-b| ≤ e) : |a*c-b*c| ≤ k*e := by
  rw [mul_comm a, mul_comm b]; /-> ⊢ |c * a - c * b| ≤ k * e -/ exact ab_l hc h
end
end

-- Module Tens
def Tens.Facts : Prop :=
  (∀ «b» : ℕ, «b» < (26 : ℕ) → (∀ «M» : ℕ, «M» < (25 : ℕ) → (∀ «x» : ℕ, «x» < (49 : ℕ) → (∀ «y» : ℕ, «y» < (49 : ℕ) → ((((Numerics.«inl» «b» (Numerics.«yl» «x») (Numerics.«yl» «y»)) = (1 : ℕ)) ∨ ((Numerics.«CG» «b» «M» «x» «y») = (0 : ℝ))) ∧ ((Numerics.«CG» «b» «M» «y» «x») … (the rest restates the numerics in Lean)
section
open QM Numerics Finset Real
noncomputable section
abbrev ZT := ℕ → ℕ → ℕ → ℕ → ℕ → ℝ
abbrev YT := Ob → Ob → Ob → Ob → ℝ
def lf (Z : ZT) : YT := fun p q r s => ∑ b ∈ range 26, Z b p.1 q.1 r.1 s.1 * TT b p.2 q.2 r.2 s.2
def pr (Z : ZT) (D : YT) := ∑ p ∈ OO, ∑ q ∈ OO, ∑ r ∈ OO, ∑ s ∈ OO, lf Z p q r s * D p q r s
def SO (p q : Ob) := if p.2 = q.2 then Sr p.1 q.1 else 0
def ZB (Z : ZT) := ∀ b < 26, ∀ s < 47, ∀ t < 47, ∀ u < 47, ∀ v < 47, |Z b s t u v| ≤ 1e11
lemma pr_a (Z Z' : ZT) (D) : pr (fun b s t u v => Z b s t u v + Z' b s t u v) D = pr Z D + pr Z' D := by simp only [pr, lf, add_mul, sum_add_distrib]
lemma pr_s (Z Z' : ZT) (D) : pr (fun b s t u v => Z b s t u v - Z' b s t u v) D = pr Z D - pr Z' D := by simp only [pr, lf, sub_mul, sum_sub_distrib]
lemma pr_m (c : ℝ) (Z : ZT) (D) : pr (fun b s t u v => c * Z b s t u v) D = c * pr Z D := by simp only [pr, lf, mul_assoc, ← mul_sum]
lemma pr_A (Z) (D E : YT) : pr Z (fun p q r s => D p q r s + E p q r s) = pr Z D + pr Z E := by simp only [pr, mul_add, sum_add_distrib]
lemma pr_S (Z) (D E : YT) : pr Z (fun p q r s => D p q r s - E p q r s) = pr Z D - pr Z E := by simp only [pr, mul_sub, sum_sub_distrib]
lemma pr_M (Z) (c : ℝ) (D : YT) : pr Z (fun p q r s => c * D p q r s) = c * pr Z D := by simp only [pr, mul_left_comm _ c, ← mul_sum]
lemma pr_c (Z) {D E : YT} (h : ∀ p ∈ OO, ∀ q ∈ OO, ∀ r ∈ OO, ∀ s ∈ OO, D p q r s = E p q r s) : pr Z D = pr Z E := by
  unfold pr; sc p hp; sc q hq; sc r hr; sc s hs; /-> p : Ob;  hp : p ∈ OO;  q : Ob;  hq : q ∈ OO;  r : Ob;  hr : r ∈ OO;  s : Ob;  hs : s ∈ OO  ⊢ lf Z p q r s * D p q r s = lf Z p q r s * E p q r s -/ rw [h p hp q hq r hr s hs]
lemma dm_lt {b M} (h : b < 26) (k : M ∈ range (dm b)) : M < 25 := by simp [dm] at k; /-> k : M ≤ 2 * (b / 2) -/ omega
variable (hB : Base.Facts) (hT : Tens.Facts)
include hB hT
lemma CG0 {b M p q} (h : b < 26) (k : M ∈ range (dm b)) (hp : p ∈ OO) (hq : q ∈ OO) (n : ¬ inl b (sl p.1) (sl q.1) = 1) : CG b M p.2 q.2 = 0 :=
  (hT.1 b h M (dm_lt h k) _ (mO hB hp).2.1 _ (mO hB hq).2.1).1.resolve_left (by rwa [(mO hB hp).2.2, (mO hB hq).2.2])
lemma CGs {b M p q} (h : b < 26) (k : M ∈ range (dm b)) (hp : p ∈ OO) (hq : q ∈ OO) : CG b M q.2 p.2 = sgl b (sl p.1) (sl q.1) * CG b M p.2 q.2 := by
  rw [(hT.1 b h M (dm_lt h k) _ (mO hB hp).2.1 _ (mO hB hq).2.1).2, (mO hB hp).2.2, (mO hB hq).2.2]
lemma lf_eq (Z) {p q r s} (hp : p ∈ OO) (hq : q ∈ OO) (hr : r ∈ OO) (hs : s ∈ OO) : lf Z p q r s = ∑ b ∈ range 26, ∑ M ∈ range (dm b), Z b p.1 q.1 r.1 s.1 * (CG b M p.2 q.2 * CG b M r.2 s.2) := by
  refine rs_congr fun b hb => ?_
  --> b : ℕ;  hb : b < 26  ⊢ Z b p.fst q.fst r.fst s.fst * TT b p.snd q.snd r.snd s.snd = …
  rw [TT, (mO hB hp).2.2, (mO hB hq).2.2, (mO hB hr).2.2, (mO hB hs).2.2, ← mul_sum]
  --> ⊢ (Z b p.fst q.fst r.fst s.fst * if inl b (sl p.fst) (sl q.fst) = 1 ∧ inl b (sl r.fst) (sl s.fst) = 1 then ∑ M ∈ range (dm b), CG b M p.snd q.snd * CG b M r.snd s.snd else 0) = Z b p.fst q.fst r.fst s.fst * ∑ i ∈ range (dm b), CG b i p.snd q.snd * CG b i r.snd s.snd
  split_ifs with h; /-> h : inl b (sl p.fst) (sl q.fst) = 1 ∧ inl b (sl r.fst) (sl s.fst) = 1  ⊢ Z b p.fst q.fst r.fst s.fst * … = Z b p.fst q.fst r.fst s.fst * ∑ M ∈ range (dm b), CG b M p.snd q.snd * CG b M r.snd s.snd -/ rfl
  --> h : ¬(inl b (sl p.fst) (sl q.fst) = 1 ∧ inl b (sl r.fst) (sl s.fst) = 1)
  --> ⊢ Z b p.fst q.fst r.fst s.fst * 0 = Z b p.fst q.fst r.fst s.fst * …
  rw [sum_eq_zero]; intro M hM
  --> M : ℕ;  hM : M ∈ range (dm b)  ⊢ CG b M p.snd q.snd * CG b M r.snd s.snd = 0
  rcases not_and_or.1 h with h | h
  --> h : ¬inl b (sl p.fst) (sl q.fst) = 1
  · simp [CG0 hB hT hb hM hp hq h]
  --> h : ¬inl b (sl r.fst) (sl s.fst) = 1
  · simp [CG0 hB hT hb hM hr hs h]
lemma pr12 (Z : ZT) (D : YT) : pr (fun b s t u v => sgl b (sl s) (sl t) * Z b t s u v) D = pr Z fun p q r s => D q p r s := by
  unfold pr; symm; rw [sum_comm]; sc p hp; sc q hq; sc r hr; sc s hs
  --> p : Ob;  hp : p ∈ OO;  q : Ob;  hq : q ∈ OO;  r : Ob;  hr : r ∈ OO;  s : Ob;  hs : s ∈ OO
  --> ⊢ lf Z q p r s * (fun p q r s => D q p r s) q p r s = lf … p q r s * D p q r s
  rw [lf_eq hB hT _ hq hp hr hs, lf_eq hB hT _ hp hq hr hs]; congr 1
  --> ⊢ ∑ b ∈ range 26, ∑ M ∈ range (dm b), Z b q.fst p.fst r.fst s.fst * (CG b M q.snd p.snd * CG b M r.snd s.snd) = ∑ b ∈ range 26, ∑ M ∈ range (dm b), sgl b (sl p.fst) (sl q.fst) * Z b q.fst p.fst r.fst s.fst * (CG b M p.snd q.snd * CG b M r.snd s.snd)
  sc b hb; sc M hM; rw [CGs hB hT (mem_range.1 hb) hM hp hq]; /-> b : ℕ;  hb : b ∈ range 26;  M : ℕ;  hM : M ∈ range (dm b)  ⊢ Z b q.fst p.fst r.fst s.fst * (sgl b (sl p.fst) (sl q.fst) * CG b M p.snd q.snd * CG b M r.snd s.snd) = … -/ ring
lemma pr34 (Z : ZT) (D : YT) : pr (fun b s t u v => sgl b (sl u) (sl v) * Z b s t v u) D = pr Z fun p q r s => D p q s r := by
  unfold pr; symm; sc p hp; sc q hq; rw [sum_comm]; sc r hr; sc s hs
  --> p : Ob;  hp : p ∈ OO;  q : Ob;  hq : q ∈ OO;  r : Ob;  hr : r ∈ OO;  s : Ob;  hs : s ∈ OO
  --> ⊢ lf Z p q s r * (fun p q r s => D p q s r) p q s r = lf … p q r s * D p q r s
  rw [lf_eq hB hT _ hp hq hs hr, lf_eq hB hT _ hp hq hr hs]; congr 1
  --> ⊢ ∑ b ∈ range 26, ∑ M ∈ range (dm b), Z b p.fst q.fst s.fst r.fst * (CG b M p.snd q.snd * CG b M s.snd r.snd) = ∑ b ∈ range 26, ∑ M ∈ range (dm b), sgl b (sl r.fst) (sl s.fst) * Z b p.fst q.fst s.fst r.fst * (CG b M p.snd q.snd * CG b M r.snd s.snd)
  sc b hb; sc M hM; rw [CGs hB hT (mem_range.1 hb) hM hr hs]; /-> b : ℕ;  hb : b ∈ range 26;  M : ℕ;  hM : M ∈ range (dm b)  ⊢ Z b p.fst q.fst s.fst r.fst * (CG b M p.snd q.snd * (sgl b (sl r.fst) (sl s.fst) * CG b M r.snd s.snd)) = … -/ ring
lemma pr_cr {Z : ZT} (hZ : ZB Z) (D : YT) (hD : ∀ p ∈ OO, ∀ q ∈ OO, ∀ r ∈ OO, ∀ s ∈ OO, |D p q r s| ≤ 4) :
   |pr Z (fun p q r s => D p s q r) - pr (fun b s t u v => ∑ c ∈ range 26, if inl c (sl s) (sl u) = 1 ∧ inl c (sl v) (sl t) = 1 then Z c s u v t * xc c b (sl s) (sl t) (sl u) (sl v) else 0) D| ≤ 1e-7 := by
  have : pr Z (fun p q r s => D p s q r) = ∑ p ∈ OO, ∑ q ∈ OO, ∑ r ∈ OO, ∑ s ∈ OO, lf Z p r s q * D p q r s := by
    unfold pr; sc p hp; /-> p : Ob;  hp : p ∈ OO  ⊢ ∑ q ∈ OO, ∑ r ∈ OO, ∑ s ∈ OO, lf Z p q r s * (fun p q r s => D p s q r) p q r s = … -/ exact sum_comm_cycle
  have c := cardO hB
  --> c : #OO ≤ 611
  rw [this]
  --> ⊢ |∑ p ∈ OO, ∑ q ∈ OO, ∑ r ∈ OO, ∑ s ∈ OO, lf Z p r s q * D p q r s - …| ≤ 1e-7
  refine (ab_sum c fun p hp => ab_sum c fun q hq => ab_sum c fun r hr => ab_sum c fun s hs => ab_r (e := 1e11*1e-32) (hD p hp q hq r hr s hs) ?_).trans (by norm_num)
  --> p : Ob;  hp : p ∈ OO;  q : Ob;  hq : q ∈ OO;  r : Ob;  hr : r ∈ OO;  s : Ob;  hs : s ∈ OO
  --> ⊢ |lf Z p r s q - lf … p q r s| ≤ 1e11 * 1e-32
  obtain ⟨p1,p2,p3⟩ := mO hB hp; obtain ⟨q1,q2,q3⟩ := mO hB hq; obtain ⟨r1,r2,r3⟩ := mO hB hr; obtain ⟨s1,s2,s3⟩ := mO hB hs
  --> p1 : p.fst < 47;  p2 : p.snd < 49;  p3 : yl p.snd = sl p.fst;  q1 : q.fst < 47;  q2 : q.snd < 49
  --> q3 : yl q.snd = sl q.fst;  r1 : r.fst < 47;  r2 : r.snd < 49;  r3 : yl r.snd = sl r.fst
  --> s1 : s.fst < 47;  s2 : s.snd < 49;  s3 : yl s.snd = sl s.fst
  have H := hT.2.1 _ p2 _ q2 _ r2 _ s2
  --> H : xerr p.snd q.snd r.snd s.snd ≤ 1e-32
  refine le_trans (b := 1e11 * xerr p.2 q.2 r.2 s.2) ?_ (by linarith)
  --> ⊢ … ≤ 1e11 * xerr p.snd q.snd r.snd s.snd
  simp only [lf, sum_mul, xerr, p3, q3, r3, s3]; rw [sum_comm, mul_sum]
  refine ab_s fun b hb => ?_
  --> b : ℕ;  hb : b ∈ range 26  ⊢ (long)
  split_ifs with h
  --> h : inl b (sl p.fst) (sl r.fst) = 1 ∧ inl b (sl s.fst) (sl q.fst) = 1
  --> ⊢ |Z b p.fst r.fst s.fst q.fst * TT b p.snd r.snd s.snd q.snd - ∑ x ∈ range 26, Z b p.fst r.fst s.fst q.fst * xc b x (sl p.fst) (sl q.fst) (sl r.fst) (sl s.fst) * TT x p.snd q.snd r.snd s.snd| ≤ 1e11 * |TT b p.snd r.snd s.snd q.snd - ∑ x ∈ range 26, xc b x (sl p.fst) (sl q.fst) (sl r.fst) (sl s.fst) * TT x p.snd q.snd r.snd s.snd|
  · simp only [mul_assoc, ← mul_sum]; /-> ⊢ |… - Z b p.fst r.fst s.fst q.fst * ∑ i ∈ range 26, xc b i (sl p.fst) (sl q.fst) (sl r.fst) (sl s.fst) * TT i p.snd q.snd r.snd s.snd| ≤ … -/ exact ab_l (hZ b (mem_range.1 hb) _ p1 _ r1 _ s1 _ q1) le_rfl
  --> h : ¬(inl b (sl p.fst) (sl r.fst) = 1 ∧ inl b (sl s.fst) (sl q.fst) = 1)
  --> ⊢ |Z b p.fst r.fst s.fst q.fst * TT b p.snd r.snd s.snd q.snd - ∑ x ∈ range 26, 0 * TT x p.snd q.snd r.snd s.snd| ≤ 1e11 * 0
  · rw [TT, p3, q3, r3, s3, if_neg h]; /-> ⊢ |Z b p.fst r.fst s.fst q.fst * 0 - ∑ x ∈ range 26, 0 * TT x p.snd q.snd r.snd s.snd| ≤ 1e11 * 0 -/ simp
lemma sum_SO (f : Ob → Ob → ℝ) : ∑ q ∈ OO, ∑ s ∈ OO, SO q s * f q s = ∑ t ∈ range 47, ∑ v ∈ range 47, Sr t v * ∑ a ∈ As (sl t), f ⟨t,a⟩ ⟨v,a⟩ := by
  simp only [sum_OO, SO]; sc t ht; rw [sum_comm]; sc v hv; rw [mul_sum]; sc a ha
  --> t : ℕ;  ht : t ∈ range 47;  v : ℕ;  hv : v ∈ range 47;  a : ℕ;  ha : a ∈ As (sl t)
  --> ⊢ ∑ x ∈ As (sl v), (if a = x then Sr t v else 0) * f ⟨t, a⟩ ⟨v, x⟩ = Sr t v * f ⟨t, a⟩ ⟨v, a⟩
  by_cases h : sl t = sl v
  --> h : sl t = sl v
  · simp [← h, ha]
  --> h : ¬sl t = sl v
  · simp [Sr, h]
lemma pr_tr {Z : ZT} (hZ : ZB Z) (G : Ob → Ob → ℝ) (hG : ∀ p ∈ OO, ∀ q ∈ OO, |G p q| ≤ 4) :
   |pr Z (fun p q r s => SO q s * G p r) - L1 (fun s u => ∑ t ∈ range 47, ∑ v ∈ range 47, Sr t v * ∑ b ∈ range 26, Z b s t u v * Ttr b (sl s*sl s) (sl s*sl s) (sl t)) G| ≤ 1e-7 := by
  have : pr Z (fun p q r s => SO q s * G p r) = ∑ p ∈ OO, ∑ r ∈ OO, (∑ q ∈ OO, ∑ s ∈ OO, SO q s * lf Z p q r s) * G p r := by
    unfold pr; sc p hp; rw [sum_comm]; simp only [sum_mul]; /-> p : Ob;  hp : p ∈ OO  ⊢ ∑ x ∈ OO, ∑ x_1 ∈ OO, ∑ x_2 ∈ OO, lf Z p x_1 x x_2 * (SO x_1 x_2 * G p x) = ∑ x ∈ OO, ∑ x_1 ∈ OO, ∑ i ∈ OO, SO x_1 i * lf Z p x_1 x i * G p x -/ scr
  have c := cardO hB
  --> c : #OO ≤ 611
  rw [this]
  --> ⊢ |∑ p ∈ OO, ∑ r ∈ OO, (∑ q ∈ OO, ∑ s ∈ OO, SO q s * lf Z p q r s) * G p r - …| ≤ 1e-7
  refine (ab_sum c fun p hp => ab_sum c fun r hr => ab_r (e := 1e-15) (hG p hp r hr) ?_).trans (by norm_num)
  --> p : Ob;  hp : p ∈ OO;  r : Ob;  hr : r ∈ OO
  --> ⊢ |∑ q ∈ OO, ∑ s ∈ OO, SO q s * lf Z p q r s - if p.snd = r.snd then … p.fst r.fst else 0| ≤ 1e-15
  obtain ⟨p1,p2,p3⟩ := mO hB hp; obtain ⟨r1,r2,r3⟩ := mO hB hr
  --> p1 : p.fst < 47;  p2 : p.snd < 49;  p3 : yl p.snd = sl p.fst;  r1 : r.fst < 47;  r2 : r.snd < 49
  --> r3 : yl r.snd = sl r.fst
  have H := ab_sum (card_range 47).le fun t ht => ab_sum (card_range 47).le fun v hv => ab_l (hT.2.2.2.1 t (mem_range.1 ht) v (mem_range.1 hv)) (ab_sum (card_range 26).le fun b hb =>
    ab_l (hZ b (mem_range.1 hb) _ p1 t (mem_range.1 ht) _ r1 v (mem_range.1 hv)) (hT.2.2.1 b (mem_range.1 hb) _ p2 _ r2 _ (sl_lt hB (mem_range.1 ht))))
  --> H : |∑ i ∈ range 47, ∑ i_1 ∈ range 47, Sr i i_1 * ∑ i_2 ∈ range 26, Z i_2 p.fst i r.fst i_1 * Ttr i_2 p.snd r.snd (sl i) - ∑ i ∈ range 47, ∑ i_1 ∈ range 47, Sr i i_1 * ∑ i_2 ∈ range 26, Z i_2 p.fst i r.fst i_1 * if p.snd = r.snd then Ttr i_2 (yl p.snd * yl p.snd) (yl p.snd * yl p.snd) (sl i) else 0| ≤ ↑47 * (↑47 * (1 * (↑26 * (1e11 * 1e-32))))
  refine le_trans (le_of_eq ?_) (H.trans (by norm_num))
  --> ⊢ … = |∑ i ∈ range 47, ∑ i_1 ∈ range 47, Sr i i_1 * ∑ i_2 ∈ range 26, Z i_2 p.fst i r.fst i_1 * Ttr i_2 p.snd r.snd (sl i) - ∑ i ∈ range 47, ∑ i_1 ∈ range 47, Sr i i_1 * ∑ i_2 ∈ range 26, Z i_2 p.fst i r.fst i_1 * if p.snd = r.snd then Ttr i_2 (yl p.snd * yl p.snd) (yl p.snd * yl p.snd) (sl i) else 0|
  congr 2
  --> ⊢ ∑ q ∈ OO, ∑ s ∈ OO, SO q s * lf Z p q r s = ∑ i ∈ range 47, ∑ i_1 ∈ range 47, Sr i i_1 * ∑ i_2 ∈ range 26, Z i_2 p.fst i r.fst i_1 * Ttr i_2 p.snd r.snd (sl i)
  · rw [sum_SO hB hT]; sc t ht; sc v hv; simp only [lf]; rw [sum_comm]; /-> t : ℕ;  ht : t ∈ range 47;  v : ℕ;  hv : v ∈ range 47  ⊢ Sr t v * ∑ y ∈ range 26, ∑ x ∈ As (sl t), Z y p.fst t r.fst v * TT y p.snd x r.snd x = Sr t v * ∑ i ∈ range 26, Z i p.fst t r.fst v * Ttr i p.snd r.snd (sl t) -/ simp only [← mul_sum, sum_As, Ttr]
  --> ⊢ (if p.snd = r.snd then … else 0) = …
  · split_ifs <;> simp [p3]
lemma pr_ch (Z : ZT) (D : YT) : pr Z D = ∑ b ∈ range 26, ∑ M ∈ range (dm b), ∑ p ∈ OO, ∑ q ∈ OO, CG b M p.2 q.2 * ∑ r ∈ OO, ∑ s ∈ OO, CG b M r.2 s.2 * (Z b p.1 q.1 r.1 s.1 * D p q r s) := by
  rw [sc22]; unfold pr; sc p hp; sc q hq; simp only [mul_sum]; symm; rw [sc22]; sc r hr; sc s hs
  --> p : Ob;  hp : p ∈ OO;  q : Ob;  hq : q ∈ OO;  r : Ob;  hr : r ∈ OO;  s : Ob;  hs : s ∈ OO
  --> ⊢ ∑ a ∈ range 26, ∑ b ∈ range (dm a), CG a b p.snd q.snd * (CG a b r.snd s.snd * (Z a p.fst q.fst r.fst s.fst * D p q r s)) = lf Z p q r s * D p q r s
  rw [lf_eq hB hT _ hp hq hr hs]; simp only [sum_mul]; /-> ⊢ … = ∑ x ∈ range 26, ∑ i ∈ range (dm x), Z x p.fst q.fst r.fst s.fst * (CG x i p.snd q.snd * CG x i r.snd s.snd) * D p q r s -/ scr
lemma sum_blk {b M} (h : b < 26) (k : M ∈ range (dm b)) (f : Ob → Ob → ℝ) : ∑ p ∈ OO, ∑ q ∈ OO, CG b M p.2 q.2 * f p q =
   ∑ i ∈ range (nb b), ∑ x ∈ As (sl (ps b i)), ∑ y ∈ As (sl (pt b i)), CG b M x y * f ⟨ps b i,x⟩ ⟨pt b i,y⟩ := by
  simp only [sum_OO]; simp only [sum_comm (s := As _) (t := range 47)]; rw [← sum_product']
  --> ⊢ ∑ x ∈ range 47 ×ˢ range 47, ∑ x_1 ∈ As (sl x.1), ∑ x_2 ∈ As (sl x.2), CG b M x_1 x_2 * f ⟨x.1, x_1⟩ ⟨x.2, x_2⟩ = …
  have A := (hT.2.2.2.2.1 b h).2; have B := hT.2.2.2.2.2.1 b h
  --> A : ∀ i < nb b, ps b i < 47 ∧ pt b i < 47 ∧ pos b (ps b i) (pt b i) = i
  --> B : ∀ s < 47, ∀ t < 47, ¬inl b (sl s) (sl t) = 1 ∨ pos b s t < nb b ∧ ps b (pos b s t) = s ∧ pt b (pos b s t) = t
  symm
  --> ⊢ … = ∑ x ∈ range 47 ×ˢ range 47, ∑ x_1 ∈ As (sl x.1), ∑ x_2 ∈ As (sl x.2), CG b M x_1 x_2 * f ⟨x.1, x_1⟩ ⟨x.2, x_2⟩
  refine sum_of_injOn (fun i => (ps b i, pt b i)) ?_ ?_ ?_ fun _ _ => rfl
  --> ⊢ Set.InjOn (fun i => (ps b i, pt b i)) ↑(range (nb b))
  · intro i hi j hj e; simp at hi hj e; /-> i j : ℕ;  hi : i < nb b;  hj : j < nb b;  e : ps b i = ps b j ∧ pt b i = pt b j  ⊢ i = j -/ rw [← (A i hi).2.2, e.1, e.2, (A j hj).2.2]
  --> ⊢ Set.MapsTo (fun i => (ps b i, pt b i)) ↑(range (nb b)) ↑(range 47 ×ˢ range 47)
  · intro i hi; simp at hi ⊢; /-> i : ℕ;  hi : i < nb b  ⊢ ps b i < 47 ∧ pt b i < 47 -/ exact ⟨(A i hi).1, (A i hi).2.1⟩
  --> ⊢ ∀ i ∈ range 47 ×ˢ range 47, i ∉ (fun i => (ps b i, pt b i)) '' ↑(range (nb b)) → ∑ x ∈ As (sl i.1), ∑ x_1 ∈ As (sl i.2), CG b M x x_1 * f ⟨i.1, x⟩ ⟨i.2, x_1⟩ = 0
  · rintro ⟨s,t⟩ m n; simp at m
    --> s t : ℕ;  n : (s, t) ∉ (fun i => (ps b i, pt b i)) '' ↑(range (nb b));  m : s < 47 ∧ t < 47
    --> ⊢ ∑ x ∈ As (sl (s, t).1), ∑ x_1 ∈ As (sl (s, t).2), CG b M x x_1 * f ⟨(s, t).1, x⟩ ⟨(s, t).2, x_1⟩ = 0
    refine sum_eq_zero fun x hx => sum_eq_zero fun y hy => mul_eq_zero_of_left ?_ _
    --> x : ℕ;  hx : x ∈ As (sl (s, t).1);  y : ℕ;  hy : y ∈ As (sl (s, t).2)  ⊢ CG b M x y = 0
    exact CG0 hB hT (p := ⟨s,x⟩) (q := ⟨t,y⟩) h k (by simp_all only [OO_def, mem_sigma, mem_range, and_self]) (by simp_all only [OO_def, mem_sigma, mem_range, and_self])
      ((B s m.1 t m.2).resolve_right fun H => n ⟨pos b s t, by simpa using H⟩)
lemma orb_ov (c) {p q} (hp : p ∈ OO) (hq : q ∈ OO) : ∫ x, orb c p x * orb c q x = SO p q := by
  obtain ⟨p1,p2,p3⟩ := mO hB hp; obtain ⟨q1,q2,q3⟩ := mO hB hq
  --> p1 : p.fst < 47;  p2 : p.snd < 49;  p3 : yl p.snd = sl p.fst;  q1 : q.fst < 47;  q2 : q.snd < 49
  --> q3 : yl q.snd = sl q.fst
  simp only [orb, mul_mul_mul_comm (snr p.1), integral_const_mul]
  --> ⊢ snr p.fst * snr q.fst * ∫ (a : Space), pg p.snd (sal p.fst) (a - c) * pg q.snd (sal q.fst) (a - c) = SO p q
  rw [integral_sub_right_eq_self (fun x => pg p.2 (sal p.1) x * pg q.2 (sal q.1) x), pg_ov p2 q2 (sal_pos hB p1) (sal_pos hB q1), SO, Sr]
  --> ⊢ (snr p.fst * snr q.fst * if p.snd = q.snd then tailJ (2 * yl p.snd + 2) (sal p.fst + sal q.fst) 0 else 0) = if p.snd = q.snd then if sl p.fst = sl q.fst then snr p.fst * snr q.fst * tailJ (2 * sl p.fst + 2) (sal p.fst + sal q.fst) 0 else 0 else 0
  by_cases h : p.2 = q.2 <;> simp [← p3, ← q3, h]
lemma SO_le {p q} (hp : p ∈ OO) (hq : q ∈ OO) : |SO p q| ≤ 1 := by
  unfold SO; split_ifs; /-> h✝ : p.snd = q.snd  ⊢ |Sr p.fst q.fst| ≤ 1 -/ exacts [hT.2.2.2.1 _ (mO hB hp).1 _ (mO hB hq).1, by simp]
end
end

-- Module Sos
def Sos.Facts : Prop :=
  (∀ «b» : ℕ, «b» < (26 : ℕ) → (∀ «s» : ℕ, «s» < (47 : ℕ) → (∀ «t» : ℕ, «t» < (47 : ℕ) → (∀ «u» : ℕ, «u» < (47 : ℕ) → (∀ «v» : ℕ, «v» < (47 : ℕ) → (((|(Numerics.«ZZ» (1 : ℕ) «b» «s» «t» «u» «v»)|) ≤ (100000000000 : ℝ)) ∧ (((|(Numerics.«ZZ» (2 : ℕ) «b» «s» «t» «u» «v»)|) ≤ (100000000000 : ℝ)) ∧ ((|(Numerics.«ZQ» «b» «s» «t» «u» «v»)|) ≤ (100000000000 : ℝ))))))))) ∧
  (Numerics.psd (47 : ℕ) fun «s» «t» : ℕ => (Numerics.«holeH» «s» «t»)) ∧
  (Numerics.psd (47 : ℕ) fun «s» «t» : ℕ => (if ((Numerics.«sl» «s») = (Numerics.«sl» «t»)) then ((((((Numerics.«oneX» «s» «t») + (Numerics.«holeH» «s» «t»)) + (Numerics.«KQ» «s» «t»)) - (Numerics.«KZ» (1 : ℕ) «s» «t»)) - ((3 : ℝ) * (Numerics.«KZ» (2 : ℕ) «s» «t»))) + ((2 : ℝ) * (Numerics.«KB» «s» «t»))) else (0 : ℝ))) ∧
  True
section
open QM Numerics Finset Real QM.Fock
noncomputable section
def g1 (c : Space) (Ψ : Fock) (p r : Ob) := ∑ σ ∈ range 2, inner ℝ (destroy σ (orb c p) Ψ) (destroy σ (orb c r) Ψ)
def g2 (c : Space) (Ψ : Fock) : YT := fun p q r s => ∑ σ ∈ range 2, ∑ τ ∈ range 2, inner ℝ (destroy τ (orb c q) (destroy σ (orb c p) Ψ)) (destroy τ (orb c s) (destroy σ (orb c r) Ψ))
def vv (k b M r : ℕ) (v : Ob → Ob → Fock) : Fock := ∑ p ∈ OO, ∑ q ∈ OO, (CG b M p.2 q.2 * Frow k (rowo b + pos b p.1 q.1) r) • v p q
lemma inner_cr (s f) (u v : Fock) : inner ℝ u (create s f v) = inner ℝ (destroy s f u) v := by rw [real_inner_comm, inner_create, real_inner_comm]
lemma SO_comm (p q) : SO p q = SO q p := by
  unfold SO Sr; simp only [eq_comm (a := q.2), eq_comm (a := sl q.1)]; split_ifs with a b <;> try rfl
  --> a : p.snd = q.snd;  b : sl p.fst = sl q.fst
  --> ⊢ snr p.fst * snr q.fst * tailJ (2 * sl p.fst + 2) (sal p.fst + sal q.fst) 0 = snr q.fst * snr p.fst * tailJ (2 * sl q.fst + 2) (sal q.fst + sal p.fst) 0
  rw [b, add_comm (sal _)]; /-> ⊢ snr p.fst * snr q.fst * … = snr q.fst * snr p.fst * tailJ (2 * sl q.fst + 2) (sal q.fst + sal p.fst) 0 -/ ring
lemma g2_ex (c Ψ p q r s) : g2 c Ψ q p s r = g2 c Ψ p q r s := by
  unfold g2; rw [sum_comm]; sc a ha; sc b hb; /-> a : ℕ;  ha : a ∈ range 2;  b : ℕ;  hb : b ∈ range 2  ⊢ inner ℝ ((destroy a (orb c p)) ((destroy b (orb c q)) Ψ)) ((destroy a (orb c r)) ((destroy b (orb c s)) Ψ)) = inner ℝ ((destroy b (orb c q)) ((destroy a (orb c p)) Ψ)) ((destroy b (orb c s)) ((destroy a (orb c r)) Ψ)) -/ rw [destroy_destroy a b, destroy_destroy a b, inner_neg_neg]
variable (hB : Base.Facts) (hT : Tens.Facts)
include hB hT
lemma pr_gram (k) (v : Ob → Ob → Fock) : pr (ZZ k) (fun p q r s => inner ℝ (v p q) (v r s)) = ∑ b ∈ range 26, ∑ M ∈ range (dm b), ∑ r ∈ range (rk k b), inner ℝ (vv k b M r v) (vv k b M r v) := by
  rw [pr_ch hB hT]; refine rs_congr fun b hb => ?_; sc M hM
  --> b : ℕ;  hb : b < 26;  M : ℕ;  hM : M ∈ range (dm b)
  --> ⊢ ∑ p ∈ OO, ∑ q ∈ OO, CG b M p.snd q.snd * ∑ r ∈ OO, ∑ s ∈ OO, CG b M r.snd s.snd * (ZZ k b p.fst q.fst r.fst s.fst * inner ℝ (v p q) (v r s)) = …
  simp only [vv, sum_inner]; simp only [inner_sum, real_inner_smul_left, real_inner_smul_right, mul_sum, sum_comm (s := range _) (t := OO)]
  --> ⊢ ∑ x ∈ OO, ∑ x_1 ∈ OO, ∑ x_2 ∈ OO, ∑ i ∈ OO, CG b M x.snd x_1.snd * (CG b M x_2.snd i.snd * (ZZ k b x.fst x_1.fst x_2.fst i.fst * inner ℝ (v x x_1) (v x_2 i))) = ∑ x ∈ OO, ∑ x_1 ∈ OO, ∑ x_2 ∈ OO, ∑ y ∈ OO, ∑ x_3 ∈ range (rk k b), CG b M x_2.snd y.snd * Frow k (rowo b + pos b x_2.fst y.fst) x_3 * (CG b M x.snd x_1.snd * Frow k (rowo b + pos b x.fst x_1.fst) x_3 * inner ℝ (v x x_1) (v x_2 y))
  sc p hp; sc q hq; sc r hr; sc s hs
  --> p : Ob;  hp : p ∈ OO;  q : Ob;  hq : q ∈ OO;  r : Ob;  hr : r ∈ OO;  s : Ob;  hs : s ∈ OO
  --> ⊢ CG b M p.snd q.snd * (CG b M r.snd s.snd * (ZZ k b p.fst q.fst r.fst s.fst * inner ℝ (v p q) (v r s))) = ∑ x ∈ range (rk k b), CG b M r.snd s.snd * Frow k (rowo b + pos b r.fst s.fst) x * (CG b M p.snd q.snd * Frow k (rowo b + pos b p.fst q.fst) x * inner ℝ (v p q) (v r s))
  by_cases h1 : inl b (sl p.1) (sl q.1) = 1; swap; /-> h1 : ¬inl b (sl p.fst) (sl q.fst) = 1 -/ simp [CG0 hB hT hb hM hp hq h1]
  --> h1 : inl b (sl p.fst) (sl q.fst) = 1
  by_cases h2 : inl b (sl r.1) (sl s.1) = 1; swap; /-> h2 : ¬inl b (sl r.fst) (sl s.fst) = 1 -/ simp [CG0 hB hT hb hM hr hs h2]
  --> h2 : inl b (sl r.fst) (sl s.fst) = 1
  have a1 := ((hT.2.2.2.2.2.1 b hb _ (mO hB hp).1 _ (mO hB hq).1).resolve_left (not_not.2 h1)).1
  --> a1 : pos b p.fst q.fst < nb b
  have a2 := ((hT.2.2.2.2.2.1 b hb _ (mO hB hr).1 _ (mO hB hs).1).resolve_left (not_not.2 h2)).1
  --> a2 : pos b r.fst s.fst < nb b
  rw [ZZ, if_pos ⟨h1,h2⟩, Zt, if_pos (by omega)]
  --> ⊢ CG b M p.snd q.snd * (CG b M r.snd s.snd * ((∑ r_1 ∈ range (rk k b), Frow k (rowo b + max (pos b p.fst q.fst) (pos b r.fst s.fst)) r_1 * Frow k (rowo b + min (pos b p.fst q.fst) (pos b r.fst s.fst)) r_1) * inner ℝ (v p q) (v r s))) = …
  rcases le_total (pos b p.1 q.1) (pos b r.1 s.1) with h | h <;> simp only [h, max_eq_left, max_eq_right, min_eq_left, min_eq_right, sum_mul, mul_sum] <;> scr
lemma pr_pos (k) (v : Ob → Ob → Fock) : 0 ≤ pr (ZZ k) (fun p q r s => inner ℝ (v p q) (v r s)) := by
  rw [pr_gram hB hT]; /-> ⊢ 0 ≤ ∑ b ∈ range 26, ∑ M ∈ range (dm b), ∑ r ∈ range (rk k b), inner ℝ (vv k b M r v) (vv k b M r v) -/ exact sum_nonneg fun _ _ => sum_nonneg fun _ _ => sum_nonneg fun _ _ => real_inner_self_nonneg
lemma pr_bord (v : Ob → Ob → Fock) (Ψ : Fock) (n : inner ℝ Ψ Ψ = 1) : 2 * L1 KB (fun p q => inner ℝ (v p q) Ψ) - ∑ r ∈ range (rk 1 0), bord r^2 ≤ pr (ZZ 1) (fun p q r s => inner ℝ (v p q) (v r s)) := by
  rw [pr_gram hB hT]
  --> ⊢ … ≤ ∑ b ∈ range 26, ∑ M ∈ range (dm b), ∑ r ∈ range (rk 1 b), inner ℝ (vv 1 b M r v) (vv 1 b M r v)
  refine le_trans ?_ (single_le_sum (a := 0) (fun _ _ => sum_nonneg fun _ _ => sum_nonneg fun _ _ => real_inner_self_nonneg) (by simp))
  --> ⊢ … ≤ ∑ i ∈ range (dm 0), ∑ i_1 ∈ range (rk 1 0), inner ℝ (vv 1 0 i i_1 v) (vv 1 0 i i_1 v)
  have : L1 KB (fun p q => inner ℝ (v p q) Ψ) = ∑ r ∈ range (rk 1 0), bord r * inner ℝ (vv 1 0 0 r v) Ψ := by
    simp only [L1, vv, sum_inner, real_inner_smul_left, mul_sum, sum_comm (s := range _) (t := OO)]; sc p hp; sc q hq
    --> p : Ob;  hp : p ∈ OO;  q : Ob;  hq : q ∈ OO
    --> ⊢ (if p.snd = q.snd then KB p.fst q.fst else 0) * inner ℝ (v p q) Ψ = ∑ x ∈ range (rk 1 0), bord x * (CG 0 0 p.snd q.snd * Frow 1 (rowo 0 + pos 0 p.fst q.fst) x * inner ℝ (v p q) Ψ)
    rw [hT.2.2.2.2.2.2.1 _ (mO hB hp).2.1 _ (mO hB hq).2.1, (mO hB hp).2.2]
    --> ⊢ … = ∑ x ∈ range (rk 1 0), bord x * ((if p.snd = q.snd then CG 0 0 (sl p.fst * sl p.fst) (sl p.fst * sl p.fst) else 0) * … * inner ℝ (v p q) Ψ)
    split_ifs
    --> h✝ : p.snd = q.snd
    --> ⊢ KB p.fst q.fst * inner ℝ (v p q) Ψ = ∑ x ∈ range (rk 1 0), bord x * (… * … * inner ℝ (v p q) Ψ)
    · simp only [KB, sum_mul]; /-> ⊢ ∑ i ∈ range (rk 1 0), bord i * Frow 1 (rowo 0 + pos 0 p.fst q.fst) i * … * inner ℝ (v p q) Ψ = ∑ x ∈ range (rk 1 0), bord x * (CG 0 0 (sl p.fst * sl p.fst) (sl p.fst * sl p.fst) * … * inner ℝ (v p q) Ψ) -/ scr
    --> h✝ : ¬p.snd = q.snd
    --> ⊢ 0 * inner ℝ (v p q) Ψ = ∑ x ∈ range (rk 1 0), bord x * (0 * … * inner ℝ (v p q) Ψ)
    · simp
  rw [this, show dm 0 = 1 from rfl, sum_range_one, mul_sum, ← sum_sub_distrib]
  --> ⊢ ∑ x ∈ range (rk 1 0), (2 * (bord x * inner ℝ (vv 1 0 0 x v) Ψ) - bord x ^ 2) ≤ ∑ i ∈ range (rk 1 0), inner ℝ (vv 1 0 0 i v) (vv 1 0 0 i v)
  refine sum_le_sum fun r _ => ?_
  --> r : ℕ;  x✝ : r ∈ range (rk 1 0)
  --> ⊢ 2 * (bord r * inner ℝ (vv 1 0 0 r v) Ψ) - bord r ^ 2 ≤ inner ℝ (vv 1 0 0 r v) (vv 1 0 0 r v)
  have := real_inner_self_nonneg (x := vv 1 0 0 r v - bord r • Ψ)
  --> this : 0 ≤ inner ℝ (vv 1 0 0 r v - bord r • Ψ) (vv 1 0 0 r v - bord r • Ψ)
  simp only [real_inner_sub_sub_self, real_inner_smul_left, real_inner_smul_right, n] at this; /-> this : 0 ≤ inner ℝ (vv 1 0 0 r v) (vv 1 0 0 r v) - 2 * (bord r * inner ℝ (vv 1 0 0 r v) Ψ) + bord r * (bord r * 1) -/ linarith
lemma L1_pos {K} (h : psd 47 K) (v : Ob → Fock) : 0 ≤ L1 K fun p q => inner ℝ (v p) (v q) := by
  rw [L1_eq hB]; refine sum_nonneg fun a _ => (Fock.sum_inner_nonneg h fun s => if yl a = sl s then v ⟨s,a⟩ else 0).trans_eq ?_
  --> a : ℕ;  x✝ : a ∈ range 49
  --> ⊢ ∑ i ∈ range 47, ∑ j ∈ range 47, K i j * inner ℝ (if yl a = sl i then v ⟨i, a⟩ else 0) (if yl a = sl j then v ⟨j, a⟩ else 0) = ∑ s ∈ range 47, ∑ t ∈ range 47, K s t * if yl a = sl s ∧ yl a = sl t then inner ℝ (v ⟨s, a⟩) (v ⟨t, a⟩) else 0
  sc s hs; sc t ht; rw [ite_and]; /-> s : ℕ;  hs : s ∈ range 47;  t : ℕ;  ht : t ∈ range 47  ⊢ K s t * inner ℝ (if yl a = sl s then v ⟨s, a⟩ else 0) (if yl a = sl t then v ⟨t, a⟩ else 0) = K s t * if yl a = sl s then if yl a = sl t then inner ℝ (v ⟨s, a⟩) (v ⟨t, a⟩) else 0 else 0 -/ split_ifs <;> simp
set_option maxHeartbeats 2000000 in
lemma sos (hS : Sos.Facts) (c : Space) (Ψ : Fock) (n : inner ℝ Ψ Ψ = 1) : eatom ≤ L1 oneX (g1 c Ψ) + pr ZP (g2 c Ψ) / 2 := by
  have car (σ τ) {p q} (hp : p ∈ OO) (hq : q ∈ OO) (u : Fock) := destroy_create σ τ u (orb_t hB c hp).rapid (orb_t hB c hq).rapid
  --> car : ∀ (σ τ : ℕ) {p q : Ob}, p ∈ OO → q ∈ OO → ∀ (u : Fock), (destroy σ (orb c p)) ((create τ (orb c q)) u) = (if σ = τ then ∫ (y : Space), orb c p y * orb c q y else 0) • u - (create τ (orb c q)) ((destroy σ (orb c p)) u)
  simp +contextual only [orb_ov hB hT] at car
  --> car : ∀ (σ τ : ℕ) {p q : Ob}, p ∈ OO → q ∈ OO → ∀ (u : Fock), … = (if σ = τ then SO p q else 0) • u - …
  have cc (σ τ) {p q} (hp : p ∈ OO) (hq : q ∈ OO) (u v : Fock) : inner ℝ (create σ (orb c p) u) (create τ (orb c q) v) = (if σ = τ then SO p q else 0) * inner ℝ u v - inner ℝ (destroy τ (orb c q) u) (destroy σ (orb c p) v) := by
    rw [inner_create, car σ τ hp hq, inner_sub_right, real_inner_smul_right, inner_cr]
  have nn (σ) {p} (hp : p ∈ OO) {u : Fock} (h : inner ℝ u u ≤ 1) : inner ℝ (destroy σ (orb c p) u) (destroy σ (orb c p) u) ≤ 1 := by
    have := real_inner_self_nonneg (x := create σ (orb c p) u)
    --> this : 0 ≤ inner ℝ ((create σ (orb c p)) u) ((create σ (orb c p)) u)
    rw [cc σ σ hp hp, if_pos rfl] at this
    --> this : 0 ≤ SO p p * inner ℝ u u - inner ℝ ((destroy σ (orb c p)) u) ((destroy σ (orb c p)) u)
    nlinarith [le_of_abs_le (SO_le hB hT hp hp), real_inner_self_nonneg (x := u)]
  have cs {u v : Fock} (a : inner ℝ u u ≤ 1) (b : inner ℝ v v ≤ 1) : |inner ℝ u v - 0| ≤ 1 := by
    rw [sub_zero, abs_le_one_iff_mul_self_le_one]; /-> ⊢ inner ℝ u v * inner ℝ u v ≤ 1 -/ exact (real_inner_mul_inner_self_le u v).trans (mul_le_one₀ a real_inner_self_nonneg b)
  have b1 : ∀ p ∈ OO, ∀ q ∈ OO, |g1 c Ψ p q| ≤ 4 := fun p hp q hq => by
    --> p : Ob;  hp : p ∈ OO;  q : Ob;  hq : q ∈ OO  ⊢ |g1 c Ψ p q| ≤ 4
    have := ab_sum (card_range 2).le fun σ _ => cs (nn σ hp n.le) (nn σ hq n.le)
    --> this : |∑ i ∈ range 2, inner ℝ ((destroy i (orb c p)) Ψ) ((destroy i (orb c q)) Ψ) - ∑ i ∈ range 2, 0| ≤ ↑2 * 1
    simp only [sum_const_zero, sub_zero] at this; /-> this : |∑ i ∈ range 2, inner ℝ ((destroy i (orb c p)) Ψ) ((destroy i (orb c q)) Ψ)| ≤ ↑2 * 1 -/ exact this.trans (by norm_num)
  have b2 : ∀ p ∈ OO, ∀ q ∈ OO, ∀ r ∈ OO, ∀ s ∈ OO, |g2 c Ψ p q r s| ≤ 4 := fun p hp q hq r hr s hs => by
    --> p : Ob;  hp : p ∈ OO;  q : Ob;  hq : q ∈ OO;  r : Ob;  hr : r ∈ OO;  s : Ob;  hs : s ∈ OO
    --> ⊢ |g2 c Ψ p q r s| ≤ 4
    have := ab_sum (card_range 2).le fun σ _ => ab_sum (card_range 2).le fun τ _ => cs (nn τ hq (nn σ hp n.le)) (nn τ hs (nn σ hr n.le))
    --> this : |∑ i ∈ range 2, ∑ i_1 ∈ range 2, inner ℝ ((destroy i_1 (orb c q)) ((destroy i (orb c p)) Ψ)) ((destroy i_1 (orb c s)) ((destroy i (orb c r)) Ψ)) - ∑ i ∈ range 2, ∑ i ∈ range 2, 0| ≤ ↑2 * (↑2 * 1)
    simp only [sum_const_zero, sub_zero] at this; /-> this : |…| ≤ ↑2 * (↑2 * 1) -/ exact this.trans (by norm_num)
  let E (σ τ : ℕ) (p q : Ob) := create τ (orb c q) (destroy σ (orb c p) Ψ)
  have Gs := pr_bord hB hT (fun p q => E 0 0 p q + E 1 1 p q) Ψ n
  --> Gs : (2 * L1 KB fun p q => inner ℝ (E 0 0 p q + E 1 1 p q) Ψ) - ∑ r ∈ range (rk 1 0), bord r ^ 2 ≤ pr (ZZ 1) fun p q r s => inner ℝ (E 0 0 p q + E 1 1 p q) (E 0 0 r s + E 1 1 r s)
  rw [pr_c _ (E := fun p q r s => SO q s * g1 c Ψ p r + g2 c Ψ p s q r) (fun p hp q hq r hr s hs => by
    --> p : Ob;  hp : p ∈ OO;  q : Ob;  hq : q ∈ OO;  r : Ob;  hr : r ∈ OO;  s : Ob;  hs : s ∈ OO
    --> ⊢ inner ℝ (E 0 0 p q + E 1 1 p q) (E 0 0 r s + E 1 1 r s) = SO q s * g1 c Ψ p r + g2 c Ψ p s q r
    simp only [E, inner_add_left, inner_add_right, cc _ _ hq hs, g1, g2, sum_range_succ, sum_range_zero, destroy_destroy (f := orb c r) (g := orb c q), inner_neg_right]
    simp only [if_true, zero_ne_one, one_ne_zero, if_false]; ring), pr_A,
    show (fun p q => inner ℝ (E 0 0 p q + E 1 1 p q) Ψ) = g1 c Ψ by ext p q; simp [E, g1, sum_range_succ, inner_add_left, inner_create]] at Gs
  --> Gs : 2 * L1 KB (g1 c Ψ) - ∑ r ∈ range (rk 1 0), bord r ^ 2 ≤ (pr (ZZ 1) fun p q r s => SO q s * g1 c Ψ p r) + pr (ZZ 1) fun p q r s => g2 c Ψ p s q r
  have Gt := add_nonneg (pr_pos hB hT 2 fun p q => E 0 0 p q - E 1 1 p q) (mul_nonneg zero_le_two (add_nonneg (pr_pos hB hT 2 (E 0 1)) (pr_pos hB hT 2 (E 1 0))))
  --> Gt : 0 ≤ (pr (ZZ 2) fun p q r s => inner ℝ (E 0 0 p q - E 1 1 p q) (E 0 0 r s - E 1 1 r s)) + 2 * ((pr (ZZ 2) fun p q r s => inner ℝ (E 0 1 p q) (E 0 1 r s)) + pr (ZZ 2) fun p q r s => inner ℝ (E 1 0 p q) (E 1 0 r s))
  rw [← pr_A, ← pr_M, ← pr_A, pr_c _ (E := fun p q r s => 3*(SO q s * g1 c Ψ p r) - g2 c Ψ p s q r - 2*g2 c Ψ p s r q) (fun p hp q hq r hr s hs => by
    --> Gt : 0 ≤ pr (ZZ 2) fun p q r s => … + 2 * (inner ℝ (E 0 1 p q) (E 0 1 r s) + inner ℝ (E 1 0 p q) (E 1 0 r s))
    --> p : Ob;  hp : p ∈ OO;  q : Ob;  hq : q ∈ OO;  r : Ob;  hr : r ∈ OO;  s : Ob;  hs : s ∈ OO
    --> ⊢ inner ℝ (E 0 0 p q - E 1 1 p q) (E 0 0 r s - E 1 1 r s) + 2 * (inner ℝ (E 0 1 p q) (E 0 1 r s) + inner ℝ (E 1 0 p q) (E 1 0 r s)) = 3 * (SO q s * g1 c Ψ p r) - g2 c Ψ p s q r - 2 * g2 c Ψ p s r q
    simp only [E, inner_sub_left, inner_sub_right, cc _ _ hq hs, g1, g2, sum_range_succ, sum_range_zero, destroy_destroy (f := orb c r) (g := orb c q), inner_neg_right]
    simp only [if_true, zero_ne_one, one_ne_zero, if_false]; ring), pr_S, pr_S, pr_M, pr_M] at Gt
  --> Gt : 0 ≤ ((3 * pr (ZZ 2) fun p q r s => SO q s * g1 c Ψ p r) - pr (ZZ 2) fun p q r s => g2 c Ψ p s q r) - 2 * pr (ZZ 2) fun p q r s => g2 c Ψ p s r q
  have P (σ τ) := pr_pos hB hT 0 fun p q => create σ (orb c p) (create τ (orb c q) Ψ)
  --> P : ∀ (σ τ : ℕ), 0 ≤ pr (ZZ 0) fun p q r s => inner ℝ ((create σ (orb c p)) ((create τ (orb c q)) Ψ)) ((create σ (orb c r)) ((create τ (orb c s)) Ψ))
  have Q := add_nonneg (add_nonneg (P 0 0) (P 0 1)) (add_nonneg (P 1 0) (P 1 1))
  obtain ⟨H, hH⟩ : ∃ H : YT, H = fun p q r s => SO q s * SO p r - SO q s * g1 c Ψ p r := ⟨_, rfl⟩
  have eQ : pr ZQ H + pr (ZZ 0) (g2 c Ψ) = pr (ZZ 0) (fun p q r s => 2*(H p q r s + H q p s r) - (H p q s r + H q p r s) + g2 c Ψ p q r s) := by
    have e (H : YT) : pr ZE H = pr (ZZ 0) (fun p q r s => H p q r s + H q p s r) := by
      unfold ZE; /-> ⊢ pr (fun b s t u v => ZZ 0 b s t u v + sgl b (sl u) (sl v) * (sgl b (sl s) (sl t) * ZZ 0 b t s v u)) H = … -/ rw [pr_a, pr34 hB hT (fun b s t u v => sgl b (sl s) (sl t) * ZZ 0 b t s u v), pr12 hB hT, pr_A]
    unfold ZQ; /-> ⊢ pr (fun b s t u v => 2 * ZE b s t u v - sgl b (sl u) (sl v) * ZE b s t v u) H + pr (ZZ 0) (g2 c Ψ) = … -/ rw [pr_s, pr_m, pr34 hB hT, e, e, ← pr_M, ← pr_S, ← pr_A]
  replace Q : 0 ≤ pr ZQ H + pr (ZZ 0) (g2 c Ψ) := by
    rw [← pr_A, ← pr_A, ← pr_A] at Q
    rw [eQ]; refine Q.trans_eq (pr_c _ fun p hp q hq r hr s hs => ?_)
    --> p : Ob;  hp : p ∈ OO;  q : Ob;  hq : q ∈ OO;  r : Ob;  hr : r ∈ OO;  s : Ob;  hs : s ∈ OO  ⊢ (long)
    rw [show g2 c Ψ p q r s = g2 c Ψ r s p q by unfold g2; scs; /-> i✝¹ : ℕ;  a✝¹ : i✝¹ ∈ range 2;  i✝ : ℕ;  a✝ : i✝ ∈ range 2  ⊢ inner ℝ ((destroy i✝ (orb c q)) ((destroy i✝¹ (orb c p)) Ψ)) ((destroy i✝ (orb c s)) ((destroy i✝¹ (orb c r)) Ψ)) = inner ℝ ((destroy i✝ (orb c s)) ((destroy i✝¹ (orb c r)) Ψ)) ((destroy i✝ (orb c q)) ((destroy i✝¹ (orb c p)) Ψ)) -/ exact real_inner_comm _ _]
    have gc (a b) : g1 c Ψ a b = g1 c Ψ b a := by unfold g1; scs; /-> i✝ : ℕ;  a✝ : i✝ ∈ range 2  ⊢ inner ℝ ((destroy i✝ (orb c a)) Ψ) ((destroy i✝ (orb c b)) Ψ) = inner ℝ ((destroy i✝ (orb c b)) Ψ) ((destroy i✝ (orb c a)) Ψ) -/ exact real_inner_comm _ _
    simp only [hH]; rw [gc p r, gc q s, gc p s, gc q r]
    simp only [cc _ _ hp hr, car _ _ hr hq, car _ _ hp hs, inner_sub_left, inner_sub_right, real_inner_smul_left, real_inner_smul_right, cc _ _ hq hs]
    simp only [inner_create, inner_cr, n, g1, g2, sum_range_succ, sum_range_zero, if_true, zero_ne_one, one_ne_zero, if_false, SO_comm r q]; ring
  rw [hH, pr_S] at Q
  --> Q : 0 ≤ ((pr ZQ fun p q r s => SO q s * SO p r) - pr ZQ fun p q r s => SO q s * g1 c Ψ p r) + pr (ZZ 0) (g2 c Ψ)
  have z1 : ZB (ZZ 1) := fun b hb s hs t ht u hu v hv => (hS.1 b hb s hs t ht u hu v hv).1.trans (by norm_num)
  have z2 : ZB (ZZ 2) := fun b hb s hs t ht u hu v hv => (hS.1 b hb s hs t ht u hu v hv).2.1.trans (by norm_num)
  have z3 : ZB ZQ := fun b hb s hs t ht u hu v hv => (hS.1 b hb s hs t ht u hu v hv).2.2.trans (by norm_num)
  have c1 : |_ - pr (crZ 1) _| ≤ _ := pr_cr hB hT z1 _ b2
  --> c1 : |(pr (ZZ 1) fun p q r s => g2 c Ψ p s q r) - pr (crZ 1) (g2 c Ψ)| ≤ 1e-7
  have c2 : |_ - pr (crZ 2) _| ≤ _ := pr_cr hB hT z2 _ b2
  --> c2 : |(pr (ZZ 2) fun p q r s => g2 c Ψ p s q r) - pr (crZ 2) (g2 c Ψ)| ≤ 1e-7
  have c3 : |_ - pr (crZ 2) _| ≤ _ := pr_cr hB hT z2 (fun p q r s => g2 c Ψ p q s r) fun p hp q hq r hr s hs => b2 p hp q hq s hs r hr
  --> c3 : |(pr (ZZ 2) fun p q r s => g2 c Ψ p s r q) - pr (crZ 2) fun p q r s => g2 c Ψ p q s r| ≤ 1e-7
  have t1 : |_ - L1 (KZ 1) _| ≤ _ := pr_tr hB hT z1 _ b1
  --> t1 : |(pr (ZZ 1) fun p q r s => SO q s * g1 c Ψ p r) - L1 (KZ 1) (g1 c Ψ)| ≤ 1e-7
  have t2 : |_ - L1 (KZ 2) _| ≤ _ := pr_tr hB hT z2 _ b1
  --> t2 : |(pr (ZZ 2) fun p q r s => SO q s * g1 c Ψ p r) - L1 (KZ 2) (g1 c Ψ)| ≤ 1e-7
  have t3 : |_ - L1 KQ _| ≤ _ := pr_tr hB hT z3 _ b1
  --> t3 : |(pr ZQ fun p q r s => SO q s * g1 c Ψ p r) - L1 KQ (g1 c Ψ)| ≤ 1e-7
  have t4 : |_ - L1 KQ _| ≤ _ := pr_tr hB hT z3 SO fun p hp q hq => (SO_le hB hT hp hq).trans (by norm_num)
  --> t4 : |(pr ZQ fun p q r s => SO q s * SO p r) - L1 KQ SO| ≤ 1e-7
  have eP : pr ZP (g2 c Ψ) = 2 * pr Z0 (g2 c Ψ) := by
    unfold ZP; rw [pr_a, pr34 hB hT (fun b s t u v => sgl b (sl s) (sl t) * Z0 b t s u v), pr12 hB hT, two_mul]
    --> ⊢ (pr Z0 (g2 c Ψ) + pr Z0 fun p q r s => g2 c Ψ q p s r) = pr Z0 (g2 c Ψ) + pr Z0 (g2 c Ψ)
    exact congrArg _ (pr_c _ fun p _ q _ r _ s _ => g2_ex ..)
  unfold Z0 at eP; rw [pr_s, pr_s, pr_a, pr_m, pr34 hB hT] at eP
  --> eP : pr ZP (g2 c Ψ) = 2 * (pr (ZZ 0) (g2 c Ψ) + pr (crZ 1) (g2 c Ψ) - pr (crZ 2) (g2 c Ψ) - 2 * pr (crZ 2) fun p q r s => g2 c Ψ p q s r)
  have o1 (σ) := L1_pos hB hT hS.2.1 fun p => create σ (orb c p) Ψ
  --> o1 : ∀ (σ : ℕ), 0 ≤ L1 (fun s t => holeH s t) fun p q => inner ℝ ((create σ (orb c p)) Ψ) ((create σ (orb c q)) Ψ)
  have o2 (σ) := L1_pos hB hT hS.2.2.1 fun p => destroy σ (orb c p) Ψ
  --> o2 : ∀ (σ : ℕ), 0 ≤ L1 (fun s t => if sl s = sl t then oneX s t + holeH s t + KQ s t - KZ 1 s t - 3 * KZ 2 s t + 2 * KB s t else 0) fun p q => inner ℝ ((destroy σ (orb c p)) Ψ) ((destroy σ (orb c q)) Ψ)
  have O : 0 ≤ 2*L1 holeH SO + L1 oneX (g1 c Ψ) + L1 KQ (g1 c Ψ) - L1 (KZ 1) (g1 c Ψ) - 3*L1 (KZ 2) (g1 c Ψ) + 2*L1 KB (g1 c Ψ) := by
    refine (add_nonneg (add_nonneg (o1 0) (o1 1)) (add_nonneg (o2 0) (o2 1))).trans_eq ?_
    simp only [L1, mul_sum, ← sum_add_distrib, ← sum_sub_distrib]; sc p hp; sc q hq
    --> p : Ob;  hp : p ∈ OO;  q : Ob;  hq : q ∈ OO  ⊢ (long)
    by_cases h : p.2 = q.2
    --> h : p.snd = q.snd  ⊢ (long)
    · simp only [cc _ _ hp hq, n, g1, sum_range_succ, sum_range_zero, h, if_true, ← (mO hB hp).2.2, ← (mO hB hq).2.2, real_inner_comm (destroy _ (orb c p) Ψ) (destroy _ (orb c q) Ψ)]; ring
    --> h : ¬p.snd = q.snd  ⊢ (long)
    · simp only [h, if_false]; /-> ⊢ 0 * inner ℝ ((create 0 (orb c p)) Ψ) ((create 0 (orb c q)) Ψ) + 0 * inner ℝ ((create 1 (orb c p)) Ψ) ((create 1 (orb c q)) Ψ) + (0 * inner ℝ ((destroy 0 (orb c p)) Ψ) ((destroy 0 (orb c q)) Ψ) + 0 * inner ℝ ((destroy 1 (orb c p)) Ψ) ((destroy 1 (orb c q)) Ψ)) = 2 * (0 * SO p q) + 0 * g1 c Ψ p q + 0 * g1 c Ψ p q - 0 * g1 c Ψ p q - 3 * (0 * g1 c Ψ p q) + 2 * (0 * g1 c Ψ p q) -/ ring
  have C (K) : L1 K SO = ∑ s ∈ range 47, ∑ t ∈ range 47, ((2*sl s+1:ℕ):ℝ) * (Sr s t * K s t) := by
    simp only [L1, mul_comm _ (SO _ _), sum_SO hB hT, if_true]; simp only [sum_As]; simp only [sum_const, card_range, nsmul_eq_mul]; /-> ⊢ ∑ x ∈ range 47, ∑ x_1 ∈ range 47, Sr x x_1 * (↑(2 * sl x + 1) * K x x_1) = … -/ scr
  have C1 := C KQ; have C2 := C holeH
  --> C1 : L1 KQ SO = ∑ s ∈ range 47, ∑ t ∈ range 47, ↑(2 * sl s + 1) * (Sr s t * KQ s t)
  --> C2 : L1 holeH SO = ∑ s ∈ range 47, ∑ t ∈ range 47, ↑(2 * sl s + 1) * (Sr s t * holeH s t)
  simp only [eatom, mul_add, sum_add_distrib, mul_left_comm _ (2:ℝ), ← mul_sum (a := (2:ℝ)), ← C1, ← C2]
  --> ⊢ -∑ r ∈ range (rk 1 0), bord r ^ 2 - (L1 KQ SO + 2 * L1 holeH SO) - 1e-5 ≤ …
  rw [abs_le] at c1 c2 c3 t1 t2 t3 t4
  --> c1 : -1e-7 ≤ … ∧ (pr (ZZ 1) fun p q r s => g2 c Ψ p s q r) - pr (crZ 1) (g2 c Ψ) ≤ 1e-7
  --> c2 : -1e-7 ≤ … ∧ (pr (ZZ 2) fun p q r s => g2 c Ψ p s q r) - pr (crZ 2) (g2 c Ψ) ≤ 1e-7
  --> c3 : (-1e-7 ≤ …) ∧ ((pr (ZZ 2) fun p q r s => g2 c Ψ p s r q) - pr (crZ 2) fun p q r s => g2 c Ψ p q s r) ≤ 1e-7
  --> t1 : -1e-7 ≤ … ∧ (pr (ZZ 1) fun p q r s => SO q s * g1 c Ψ p r) - L1 (KZ 1) (g1 c Ψ) ≤ 1e-7
  --> t2 : -1e-7 ≤ … ∧ (pr (ZZ 2) fun p q r s => SO q s * g1 c Ψ p r) - L1 (KZ 2) (g1 c Ψ) ≤ 1e-7
  --> t3 : -1e-7 ≤ … ∧ (pr ZQ fun p q r s => SO q s * g1 c Ψ p r) - L1 KQ (g1 c Ψ) ≤ 1e-7
  --> t4 : -1e-7 ≤ … ∧ (pr ZQ fun p q r s => SO q s * SO p r) - L1 KQ SO ≤ 1e-7
  linarith [c1.1, c1.2, c2.1, c2.2, c3.1, c3.2, t1.2, t2.2, t3.1, t4.2]
end
end

-- Module Baz
def Baz.Facts : Prop :=
  (∀ «j» : ℕ, «j» < (19 : ℕ) → ((-(0.3 : ℝ)) < (Numerics.«fa» «j»))) ∧
  (∀ «b» : ℕ, «b» < (26 : ℕ) → (∀ «i» : ℕ, «i» < (Numerics.«nb» «b») → ((Numerics.«inl» «b» (Numerics.«sl» (Numerics.«ps» «b» «i»)) (Numerics.«sl» (Numerics.«pt» «b» «i»))) = (1 : ℕ)))) ∧
  (∀ «x» : ℕ, … (the rest restates the numerics in Lean)
section
open QM Numerics Finset Real
noncomputable section
def cp (b M s t : ℕ) (f : ℕ → ℕ → ℝ) := ∑ x ∈ As (sl s), ∑ y ∈ As (sl t), CG b M x y * f x y
lemma cp_sum (b M s t) (S : Finset ℕ) (f : ℕ → ℕ → ℕ → ℝ) : cp b M s t (fun x y => ∑ n ∈ S, f n x y) = ∑ n ∈ S, cp b M s t (f n) := by
  simp only [cp, mul_sum]; /-> ⊢ ∑ x ∈ As (sl s), ∑ x_1 ∈ As (sl t), ∑ i ∈ S, CG b M x x_1 * f i x x_1 = ∑ n ∈ S, ∑ x ∈ As (sl s), ∑ y ∈ As (sl t), CG b M x y * f n x y -/ exact sum_comm_cycle
lemma cp_l (b M s t) (c : ℝ) (f : ℕ → ℕ → ℝ) : cp b M s t (fun x y => c * f x y) = c * cp b M s t f := by simp only [cp, mul_sum]; /-> ⊢ ∑ x ∈ As (sl s), ∑ x_1 ∈ As (sl t), CG b M x x_1 * (c * f x x_1) = ∑ x ∈ As (sl s), ∑ i ∈ As (sl t), c * (CG b M x i * f x i) -/ scr
lemma cp_r (b M s t) (c : ℝ) (f : ℕ → ℕ → ℝ) : cp b M s t (fun x y => f x y * c) = cp b M s t f * c := by simp only [cp, sum_mul]; /-> ⊢ ∑ x ∈ As (sl s), ∑ x_1 ∈ As (sl t), CG b M x x_1 * (f x x_1 * c) = ∑ x ∈ As (sl s), ∑ i ∈ As (sl t), CG b M x i * f x i * c -/ scr
lemma HI.cp {X : Type} [MeasurableSpace X] {μ : Measure X} (b M s t) {f : ℕ → ℕ → X → ℝ} {v : ℕ → ℕ → ℝ} (h : ∀ x ∈ As (sl s), ∀ y ∈ As (sl t), HI μ (f x y) (v x y)) :
  HI μ (fun z => cp b M s t fun x y => f x y z) (cp b M s t v) := HI.sum _ fun x hx => HI.sum _ fun y hy => (h x hx y hy).mul _
def FK (z : Space×Space) := ∑ j ∈ range 19, ∑ e ∈ range 2, fc j * wc e * kern (fa j) (wb e) z
def Ph (c : Space) (b M s t : ℕ) (z : Config 2) := cp b M s t fun x y => orb c ⟨s,x⟩ (z 0) * orb c ⟨t,y⟩ (z 1)
lemma sle {n : ℕ} {f : ℕ → ℝ} (i) (hi : i < n) {a : ℝ} (h0 : ∀ i, 0 ≤ f i) (h : a ≤ f i) : a ≤ ∑ i ∈ range n, f i := h.trans (single_le_sum (fun i _ => h0 i) (mem_range.2 hi))
lemma psd_surj {n : ℕ} {R : ℕ → ℕ → ℝ} {e : ℝ} (he : 0 < e) (h : psd n fun i j => R i j - if i = j then e else 0) (o : ℕ → ℝ) : ∃ c : ℕ → ℝ, ∀ i < n, ∑ j ∈ range n, R i j * c j = o i := …  -- left out, as it's proved elsewhere
variable (hB : Base.Facts) (hT : Tens.Facts) (hZ : Baz.Facts)
include hZ in
lemma angA0 {x y z w n} (hx : x < 49) (hy : y < 49) (hz : z < 49) (hw : w < 49) (hn : n < 13) (h : ¬((n+yl y+yl w)%2 = 0 ∧ (n+yl x+yl z)%2 = 0)) : angA x y z w n = 0 := by
  refine sum_eq_zero fun i hi => sum_eq_zero fun j hj => ?_
  --> i : ℕ;  hi : i ∈ range (n + 1);  j : ℕ;  hj : j ∈ range (n - i + 1)
  --> ⊢ angP x z i j (n - i - j) * angQ y w i j (n - i - j) = 0
  rw [mem_range] at hi hj
  --> hi : i < n + 1;  hj : j < n - i + 1
  rcases not_and_or.1 h with h | h
  --> h : ¬(n + yl y + yl w) % 2 = 0
  · rw [((hZ.2.2.1 y hy w hw n hn i hi j hj).resolve_left h).2, mul_zero]
  --> h : ¬(n + yl x + yl z) % 2 = 0
  · rw [((hZ.2.2.1 x hx z hz n hn i hi j hj).resolve_left h).1, zero_mul]
include hB hZ in
set_option maxHeartbeats 1000000 in
lemma gramPh (c0 : Space) {b M c N s t u v} (hb : b < 26) (hc : c < 26) (hM : M < dm b) (hN : N < dm c) (hs : s < 47) (ht : t < 47) (hu : u < 47) (hv : v < 47)
   (i1 : inl b (sl s) (sl t) = 1) (i2 : inl c (sl u) (sl v) = 1) : ∃ G, HI volume (fun z => Ph c0 b M s t z * Ph c0 c N u v z * FK (z 0-c0, z 1-c0)) G ∧
   |G - if b = c ∧ M = N then Rr b s t u v else 0| ≤ 1e-22 := by
  have mA {s x} (hs : s < 47) (h : x ∈ As (sl s)) := (mem_As (sl_lt hB hs)).1 h
  --> mA : ∀ {s x : ℕ}, s < 47 → x ∈ As (sl s) → x < 49 ∧ yl x = sl s
  let A (n) := cp c N u v fun z w => cp b M s t fun x y => angA x y z w n
  refine ⟨snr s*snr t*snr u*snr v * ∑ j ∈ range 19, ∑ e ∈ range 2, fc j*wc e * (kpre (sl s+sl u) (sl t+sl v) (sal s+sal u) (sal t+sal v) (fa j) (wb e) * ∑ n ∈ range (sl t+sl v+1), A n * krho (sal s+sal u) (sal t+sal v) (fa j) (wb e)^n), ?_, ?_⟩
  --> ⊢ HI volume … (snr s * snr t * snr u * snr v * ∑ j ∈ range 19, ∑ e ∈ range 2, fc j * wc e * (kpre (sl s + sl u) (sl t + sl v) (sal s + sal u) (sal t + sal v) (fa j) (wb e) * ∑ n ∈ range (sl t + sl v + 1), A n * krho (sal s + sal u) (sal t + sal v) (fa j) (wb e) ^ n))
  · have m : MeasurePreserving (fun z : Config 2 => (z 0-c0, z 1-c0)) := ((measurePreserving_sub_right volume c0).prod (measurePreserving_sub_right volume c0)).comp (volume_preserving_finTwoArrow Space)
    refine (HI.mul (HI.rs 19 fun j hj => HI.rs 2 fun e _ => HI.mul (f := fun z : Config 2 => cp c N u v fun z' w => cp b M s t fun x y => pg x (sal s) (z 0-c0) * pg y (sal t) (z 1-c0) * (pg z' (sal u) (z 0-c0) * pg w (sal v) (z 1-c0)) * kern (fa j) (wb e) (z 0-c0,z 1-c0)) ?_ _) _).cv (fun z => ?_) rfl
    --> j : ℕ;  hj : j < 19;  e : ℕ;  x✝ : e < 2
    --> ⊢ HI volume (fun z => cp c N u v fun z' w => cp b M s t fun x y => pg x (sal s) (z 0 - c0) * pg y (sal t) (z 1 - c0) * (pg z' (sal u) (z 0 - c0) * pg w (sal v) (z 1 - c0)) * kern (fa j) (wb e) (z 0 - c0, z 1 - c0)) …
    · have : KOk (sal s+sal u) (sal t+sal v) (fa j) (wb e) := by
        have := sal_gt hB hs; have := sal_gt hB ht; have := sal_gt hB hu; have := sal_gt hB hv; have := hZ.1 j hj
        --> this✝³ : 0.31 < sal s;  this✝² : 0.31 < sal t;  this✝¹ : 0.31 < sal u;  this✝ : 0.31 < sal v
        --> this : -0.3 < fa j
        have : wb e ≤ 0.3 := by unfold wb; /-> ⊢ (if e = 0 then 0 else 0.3) ≤ 0.3 -/ split_ifs <;> norm_num
        refine ⟨?_,?_,?_,?_⟩ <;> linarith
      simp only [A, ← cp_r, ← cp_sum, ← cp_l]
      --> ⊢ HI volume … (cp c N u v fun x y => cp b M s t fun x_1 y_1 => … * ∑ n ∈ range (sl t + sl v + 1), angA x_1 y_1 x y n * …)
      refine HI.cp _ _ _ _ fun z hz w hw => HI.cp _ _ _ _ fun x hx y hy => ?_
      --> z : ℕ;  hz : z ∈ As (sl u);  w : ℕ;  hw : w ∈ As (sl v);  x : ℕ;  hx : x ∈ As (sl s);  y : ℕ
      --> hy : y ∈ As (sl t)
      --> ⊢ HI volume (fun z_1 => pg x (sal s) (z_1 0 - c0) * pg y (sal t) (z_1 1 - c0) * (pg z (sal u) (z_1 0 - c0) * pg w (sal v) (z_1 1 - c0)) * kern (fa j) (wb e) (z_1 0 - c0, z_1 1 - c0)) (… * ∑ n ∈ range (sl t + sl v + 1), angA x y z w n * …)
      have := (mehler (mA hs hx).1 (mA ht hy).1 (mA hu hz).1 (mA hv hw).1 this).comp m
      rwa [(mA hs hx).2, (mA ht hy).2, (mA hu hz).2, (mA hv hw).2] at this
    --> z : Config 2
    --> ⊢ … = snr s * snr t * snr u * snr v * ∑ i ∈ range 19, ∑ i_1 ∈ range 2, fc i * wc i_1 * cp c N u v fun z' w => cp b M s t fun x y => pg x (sal s) (z 0 - c0) * pg y (sal t) (z 1 - c0) * (pg z' (sal u) (z 0 - c0) * pg w (sal v) (z 1 - c0)) * kern (fa i) (wb i_1) (z 0 - c0, z 1 - c0)
    · simp only [FK, mul_sum]; sc j hj; sc e he
      --> j : ℕ;  hj : j ∈ range 19;  e : ℕ;  he : e ∈ range 2
      --> ⊢ Ph c0 b M s t z * Ph c0 c N u v z * (fc j * wc e * kern (fa j) (wb e) (z 0 - c0, z 1 - c0)) = snr s * snr t * snr u * snr v * (fc j * wc e * cp c N u v fun z' w => cp b M s t fun x y => … * kern (fa j) (wb e) (z 0 - c0, z 1 - c0))
      simp only [cp_r, cp_l, Ph, orb, mul_mul_mul_comm (snr _) (pg _ _ _) (snr _)]; /-> ⊢ (snr s * snr t * cp b M s t fun x y => …) * (snr u * snr v * cp c N u v fun x y => pg x (sal u) (z 0 - c0) * pg y (sal v) (z 1 - c0)) * (fc j * wc e * …) = snr s * snr t * snr u * snr v * (fc j * wc e * (((cp b M s t fun x y => pg x (sal s) (z 0 - c0) * pg y (sal t) (z 1 - c0)) * cp c N u v fun x y => pg x (sal u) (z 0 - c0) * pg y (sal v) (z 1 - c0)) * kern (fa j) (wb e) (z 0 - c0, z 1 - c0))) -/ ring
  --> ⊢ |snr s * snr t * snr u * snr v * ∑ j ∈ range 19, ∑ e ∈ range 2, fc j * wc e * (kpre (sl s + sl u) (sl t + sl v) (sal s + sal u) (sal t + sal v) (fa j) (wb e) * ∑ n ∈ range (sl t + sl v + 1), A n * krho (sal s + sal u) (sal t + sal v) (fa j) (wb e) ^ n) - …| ≤ 1e-22
  obtain ⟨δ, hδ⟩ : ∃ δ : ℝ, ∀ x : ℝ, (if b = c ∧ M = N then x else 0) = x*δ := ⟨if b = c ∧ M = N then 1 else 0, by simp⟩
  have E (n) (hn : n ∈ range (sl t+sl v+1)) : |A n - (if (n+sl t+sl v)%2 = 0 ∧ (n+sl s+sl u)%2 = 0 then gx (sl s) (sl t) (sl u) (sl v) n b else 0) * δ| ≤ gerr2 (sl s) (sl t) (sl u) (sl v) n := by
    unfold gerr2; split_ifs with h
    --> h : (n + sl t + sl v) % 2 = 0 ∧ (n + sl s + sl u) % 2 = 0
    --> ⊢ |A n - gx (sl s) (sl t) (sl u) (sl v) n b * δ| ≤ gerr1 (sl s) (sl t) (sl u) (sl v) n
    · unfold gerr1; dsimp only
      refine sle b hb (fun _ => by positivity) (sle M hM (fun _ => by positivity) ?_)
      rw [if_pos i1]
      refine sle c hc (fun _ => by positivity) (sle N hN (fun _ => by positivity) ?_)
      have z (a b : ℝ) : (if a = 0 then 0 else a*b) = a*b := by split_ifs with h <;> simp [h]
      rw [if_pos i2, hδ]; /-> ⊢ … ≤ |(∑ m3 ∈ range (2 * sl u + 1), ∑ m4 ∈ range (2 * sl v + 1), CG c N (sl u * sl u + m3) (sl v * sl v + m4) * ∑ m1 ∈ range (2 * sl s + 1), ∑ m2 ∈ range (2 * sl t + 1), if CG b M (sl s * sl s + m1) (sl t * sl t + m2) = 0 then 0 else CG b M (sl s * sl s + m1) (sl t * sl t + m2) * angA (sl s * sl s + m1) (sl t * sl t + m2) (sl u * sl u + m3) (sl v * sl v + m4) n) - gx (sl s) (sl t) (sl u) (sl v) n b * δ| -/ simp only [A, cp, sum_As, z, le_refl]
    --> h : ¬((n + sl t + sl v) % 2 = 0 ∧ (n + sl s + sl u) % 2 = 0)  ⊢ |A n - 0 * δ| ≤ 0
    · have : A n = 0 := sum_eq_zero fun z hz => sum_eq_zero fun w hw => mul_eq_zero_of_right _ (sum_eq_zero fun x hx => sum_eq_zero fun y hy => mul_eq_zero_of_right _
        (angA0 hZ (mA hs hx).1 (mA ht hy).1 (mA hu hz).1 (mA hv hw).1 (by have := sl_lt hB ht; have := sl_lt hB hv; have := mem_range.1 hn; omega) (by rwa [(mA hs hx).2, (mA ht hy).2, (mA hu hz).2, (mA hv hw).2])))
      simp [this]
  refine le_trans ?_ ((hZ.2.2.2.1 s hs t ht u hu v hv).trans (by norm_num))
  --> ⊢ … ≤ |snr s * snr t * snr u * snr v| * ∑ j ∈ range 19, ∑ e ∈ range 2, |fc j * wc e| * if (sl s + sl t + sl u + sl v) % 2 = 1 then 0 else Eterm (sl s + sl u) (sl t + sl v) (sal s + sal u) (sal t + sal v) (fa j) (wb e) * gerr (sl s) (sl t) (sl u) (sl v)
  rw [hδ, Rr, mul_assoc _ _ δ]; refine ab_l le_rfl ?_
  --> ⊢ |… - (∑ j ∈ range 19, ∑ e ∈ range 2, fc j * wc e * Rterm b (sl s) (sl t) (sl u) (sl v) (sal s + sal u) (sal t + sal v) (fa j) (wb e)) * δ| ≤ …
  simp only [sum_mul _ _ δ]; refine ab_s fun j _ => ab_s fun e _ => ?_
  --> j : ℕ;  x✝¹ : j ∈ range 19;  e : ℕ;  x✝ : e ∈ range 2  ⊢ |… - … * δ| ≤ …
  rw [mul_assoc _ _ δ]; refine ab_l le_rfl ?_
  --> ⊢ |… * … - … * δ| ≤ …
  rw [ite_eq_right_iff.2 (fun h => by rw [gerr, sum_eq_zero fun n _ => by rw [gerr2, if_neg (by omega)], mul_zero])]
  --> ⊢ |kpre (sl s + sl u) (sl t + sl v) (sal s + sal u) (sal t + sal v) (fa j) (wb e) * ∑ n ∈ range (sl t + sl v + 1), A n * krho (sal s + sal u) (sal t + sal v) (fa j) (wb e) ^ n - Rterm b (sl s) (sl t) (sl u) (sl v) (sal s + sal u) (sal t + sal v) (fa j) (wb e) * δ| ≤ Eterm (sl s + sl u) (sl t + sl v) (sal s + sal u) (sal t + sal v) (fa j) (wb e) * gerr (sl s) (sl t) (sl u) (sl v)
  simp only [Rterm, Eterm, kpre, krho]
  rw [mul_assoc _ _ δ, mul_assoc _ _ (gerr ..)]; refine ab_l le_rfl ?_
  rw [sum_mul, gerr, mul_sum]; refine ab_s fun n hn => ?_
  --> n : ℕ;  hn : n ∈ range (sl t + sl v + 1)  ⊢ (long)
  rw [← ite_zero_mul, mul_right_comm _ _ δ]; refine ab_r ?_ (E n hn)
  --> ⊢ |(ku (sal s + sal u) (sal t + sal v) (fa j) (wb e) * kv (sal t + sal v) (fa j) (wb e) * (fa j + wb e)) ^ n| ≤ max 1 |ku (sal s + sal u) (sal t + sal v) (fa j) (wb e) * kv (sal t + sal v) (fa j) (wb e) * (fa j + wb e)| ^ (sl t + sl v)
  rw [abs_pow]; /-> ⊢ … ^ n ≤ max 1 |ku (sal s + sal u) (sal t + sal v) (fa j) (wb e) * kv (sal t + sal v) (fa j) (wb e) * (fa j + wb e)| ^ (sl t + sl v) -/ exact (pow_le_pow_left₀ (abs_nonneg _) (le_max_right 1 _) n).trans (pow_le_pow_right₀ (le_max_left _ _) (Nat.le_of_lt_succ (mem_range.1 hn)))
include hZ in
lemma blk_c (b) (hb : b < 26) (o : ℕ → ℝ) : ∃ c, quad (nb b) (Pt b) o ≤ 2 * ∑ i ∈ range (nb b), c i * o i - quad (nb b) (Rt b) c := by
  obtain ⟨c, hc⟩ := psd_surj (by norm_num) (hZ.2.2.2.2.1 b hb) o
  --> c : ℕ → ℝ;  hc : ∀ i < nb b, ∑ j ∈ range (nb b), Rt b i j * c j = o i
  refine ⟨c, ?_⟩
  --> ⊢ quad (nb b) (Pt b) o ≤ 2 * ∑ i ∈ range (nb b), c i * o i - quad (nb b) (Rt b) c
  have A : quad (nb b) (Rt b) c = ∑ i ∈ range (nb b), c i * o i := rs_congr fun i hi => by rw [← hc i hi, mul_sum]; /-> i : ℕ;  hi : i < nb b  ⊢ ∑ j ∈ range (nb b), c i * Rt b i j * c j = ∑ i_1 ∈ range (nb b), c i * (Rt b i i_1 * c i_1) -/ scr
  have B := quad_le (hZ.2.2.2.2.2.1 b hb) c
  --> B : quad (nb b) (fun i j => ∑ k ∈ range (nb b), Rt b k i * PRt b k j) c ≤ quad (nb b) (Rt b) c
  rw [← A]; refine le_trans (le_of_eq ?_) (B.trans (by linarith))
  --> ⊢ quad (nb b) (Pt b) o = quad (nb b) (fun i j => ∑ k ∈ range (nb b), Rt b k i * PRt b k j) c
  trans quad (nb b) (Pt b) fun i => ∑ a ∈ range (nb b), c a * Rt b i a
  --> ⊢ quad (nb b) (Pt b) o = quad (nb b) (Pt b) fun i => ∑ a ∈ range (nb b), c a * Rt b i a
  · refine rs_congr fun i hi => rs_congr fun j hj => ?_; /-> i : ℕ;  hi : i < nb b;  j : ℕ;  hj : j < nb b  ⊢ o i * Pt b i j * o j = (fun i => ∑ a ∈ range (nb b), c a * Rt b i a) i * Pt b i j * (fun i => ∑ a ∈ range (nb b), c a * Rt b i a) j -/ simp only [mul_comm (c _), hc, hi, hj]
  --> ⊢ (quad (nb b) (Pt b) fun i => ∑ a ∈ range (nb b), c a * Rt b i a) = …
  rw [quad_conj]; refine rs_congr fun i hi => rs_congr fun j hj => ?_
  --> i : ℕ;  hi : i < nb b;  j : ℕ;  hj : j < nb b
  --> ⊢ (c i * ∑ i_1 ∈ range (nb b), ∑ j_1 ∈ range (nb b), Rt b i_1 i * Pt b i_1 j_1 * Rt b j_1 j) * c j = c i * … i j * c j
  congr 2; refine rs_congr fun k hk => ?_; rw [PRt, if_pos ⟨hk,hj⟩, mul_sum]; /-> k : ℕ;  hk : k < nb b  ⊢ ∑ j_1 ∈ range (nb b), Rt b k i * Pt b k j_1 * Rt b j_1 j = ∑ i_1 ∈ range (nb b), Rt b k i * (Pt b k i_1 * Rt b i_1 j) -/ scr
include hB hT hZ in
set_option maxHeartbeats 1000000 in
lemma baz (c0 : Space) {W u : Config 2 → ℝ} (hW : Weight W) (hu : Test u) (h : ∀ᵐ z, 0 ≤ W z ∧ 1 ≤ W z * FK (z 0-c0,z 1-c0)) :
   pr ZP (fun p q r s => (∫ z, orb c0 p (z 0) * orb c0 q (z 1) * u z) * ∫ z, orb c0 r (z 0) * orb c0 s (z 1) * u z) ≤ ∫ z, W z * u z^2 := by
  obtain ⟨o, ho⟩ : ∃ o : ℕ → ℕ → ℕ → ℝ, ∀ b M i, o b M i = cp b M (ps b i) (pt b i) fun x y => ∫ z, orb c0 ⟨ps b i,x⟩ (z 0) * orb c0 ⟨pt b i,y⟩ (z 1) * u z := ⟨_, fun _ _ _ => rfl⟩
  trans ∑ b ∈ range 26, ∑ M ∈ range (dm b), quad (nb b) (Pt b) (o b M)
  --> ⊢ … ≤ ∑ b ∈ range 26, ∑ M ∈ range (dm b), quad (nb b) (Pt b) (o b M)
  · rw [pr_ch hB hT]; refine (rs_congr fun b hb => ?_).le; sc M hM
    --> b : ℕ;  hb : b < 26;  M : ℕ;  hM : M ∈ range (dm b)
    --> ⊢ ∑ p ∈ OO, ∑ q ∈ OO, CG b M p.snd q.snd * ∑ r ∈ OO, ∑ s ∈ OO, CG b M r.snd s.snd * (ZP b p.fst q.fst r.fst s.fst * (… * …)) = quad (nb b) (Pt b) (o b M)
    simp only [sum_blk hB hT hb hM]; refine rs_congr fun i hi => ?_
    --> i : ℕ;  hi : i < nb b  ⊢ (long)
    simp only [← cp.eq_1, cp_sum]; refine rs_congr fun j hj => ?_
    --> j : ℕ;  hj : j < nb b
    --> ⊢ (cp b M (ps b i) (pt b i) fun x y => cp b M (ps b j) (pt b j) fun x_1 y_1 => ZP b (ps b i) (pt b i) (ps b j) (pt b j) * ((∫ (z : Config 2), orb c0 ⟨ps b i, x⟩ (z 0) * orb c0 ⟨pt b i, y⟩ (z 1) * u z) * ∫ (z : Config 2), orb c0 ⟨ps b j, x_1⟩ (z 0) * orb c0 ⟨pt b j, y_1⟩ (z 1) * u z)) = o b M i * Pt b i j * o b M j
    simp only [cp_l, cp_r, ho, Pt, hi, hj, and_self, if_true]; ring
  --> ⊢ ∑ b ∈ range 26, ∑ M ∈ range (dm b), quad (nb b) (Pt b) (o b M) ≤ ∫ (z : Config 2), W z * u z ^ 2
  choose! c hc using blk_c hZ
  --> c : ℕ → (ℕ → ℝ) → ℕ → ℝ
  --> hc : ∀ b < 26, ∀ (o : ℕ → ℝ), quad (nb b) (Pt b) o ≤ 2 * ∑ i ∈ range (nb b), c b o i * o i - quad (nb b) (Rt b) (c b o)
  obtain ⟨K, hK⟩ : ∃ K : Finset ((_ : ℕ) × (_ : ℕ) × ℕ), K = (range 26).sigma fun b => (range (dm b)).sigma fun _ => range (nb b) := ⟨_, rfl⟩
  --> K : Finset ((_ : ℕ) × (_ : ℕ) × ℕ)
  --> hK : K = (range 26).sigma fun b => (range (dm b)).sigma fun x => range (nb b)
  have mK {k} (h : k ∈ K) : k.1 < 26 ∧ k.2.1 < dm k.1 ∧ k.2.2 < nb k.1 := by simpa [hK] using h
  have sK {k} (h : k ∈ K) := (hT.2.2.2.2.1 _ (mK h).1).2 _ (mK h).2.2
  --> sK : ∀ {k : (_ : ℕ) × (_ : ℕ) × ℕ}, k ∈ K → ps k.fst k.snd.snd < 47 ∧ pt k.fst k.snd.snd < 47 ∧ pos k.fst (ps k.fst k.snd.snd) (pt k.fst k.snd.snd) = k.snd.snd
  have cK : K.card ≤ 1000000 := by
    rw [hK, card_sigma]; refine (sum_le_card_nsmul _ _ (25*1500) fun b hb => ?_).trans (by simp)
    --> b : ℕ;  hb : b ∈ range 26  ⊢ #((range (dm b)).sigma fun x => range (nb b)) ≤ 25 * 1500
    simp at hb; simp only [card_sigma, card_range, sum_const, smul_eq_mul]; /-> hb : b < 26  ⊢ dm b * nb b ≤ 25 * 1500 -/ exact Nat.mul_le_mul (by unfold dm; omega) (hT.2.2.2.2.1 b hb).1
  choose! G hG eG using fun k (hk : k ∈ K) l (hl : l ∈ K) => gramPh hB hZ c0 (mK hk).1 (mK hl).1 (mK hk).2.1 (mK hl).2.1 (sK hk).1 (sK hk).2.1 (sK hl).1 (sK hl).2.1 (hZ.2.1 _ (mK hk).1 _ (mK hk).2.2) (hZ.2.1 _ (mK hl).1 _ (mK hl).2.2)
  --> G : (_ : ℕ) × (_ : ℕ) × ℕ → (_ : ℕ) × (_ : ℕ) × ℕ → ℝ
  --> hG : ∀ k ∈ K, ∀ l ∈ K, HI volume (fun z => Ph c0 k.fst k.snd.fst (ps k.fst k.snd.snd) (pt k.fst k.snd.snd) z * Ph c0 l.fst l.snd.fst (ps l.fst l.snd.snd) (pt l.fst l.snd.snd) z * FK (z 0 - c0, z 1 - c0)) (G k l)
  --> eG : ∀ k ∈ K, ∀ l ∈ K, |G k l - if k.fst = l.fst ∧ k.snd.fst = l.snd.fst then Rr k.fst (ps k.fst k.snd.snd) (pt k.fst k.snd.snd) (ps l.fst l.snd.snd) (pt l.fst l.snd.snd) else 0| ≤ 1e-22
  let C (k : (_ : ℕ) × (_ : ℕ) × ℕ) := c k.1 (o k.1 k.2.1) k.2.2
  have I (b M i) : HI volume (fun z => Ph c0 b M (ps b i) (pt b i) z * u z) (o b M i) := by
    simp only [ho, Ph, ← cp_r]; /-> ⊢ HI volume (fun z => cp b M (ps b i) (pt b i) fun x y => orb c0 ⟨ps b i, x⟩ (z 0) * orb c0 ⟨pt b i, y⟩ (z 1) * u z) (cp b M (ps b i) (pt b i) fun x y => ∫ (z : Config 2), orb c0 ⟨ps b i, x⟩ (z 0) * orb c0 ⟨pt b i, y⟩ (z 1) * u z) -/ exact HI.cp _ _ _ _ fun x _ y _ => .of (hu.integrable_mul (by have := fun a => (Y_temp a).continuous; unfold orb pg; /-> x : ℕ;  x✝¹ : x ∈ As (sl (ps b i));  y : ℕ;  x✝ : y ∈ As (sl (pt b i));  this : ∀ (a : ℕ), Continuous (Y a)  ⊢ Continuous fun z => snr ⟨ps b i, x⟩.fst * (Y ⟨ps b i, x⟩.snd (z 0 - c0) * rexp (-sal ⟨ps b i, x⟩.fst * ‖z 0 - c0‖ ^ 2)) * (snr ⟨pt b i, y⟩.fst * (Y ⟨pt b i, y⟩.snd (z 1 - c0) * rexp (-sal ⟨pt b i, y⟩.fst * ‖z 1 - c0‖ ^ 2))) -/ fun_prop))
  have L := (((HI.sum K fun k _ => (I k.1 k.2.1 k.2.2).mul (C k)).mul 2).sub (HI.sum K fun k hk => HI.sum K fun l hl => (hG k hk l hl).mul (C k*C l))).le (.of (f := fun z => W z * u z^2) (by fun_prop)) (by
    --> ⊢ ∀ᵐ (x : Config 2), 2 * ∑ i ∈ K, C i * (Ph c0 i.fst i.snd.fst (ps i.fst i.snd.snd) (pt i.fst i.snd.snd) x * u x) - ∑ i ∈ K, ∑ i_1 ∈ K, C i * C i_1 * (Ph c0 i.fst i.snd.fst (ps i.fst i.snd.snd) (pt i.fst i.snd.snd) x * Ph c0 i_1.fst i_1.snd.fst (ps i_1.fst i_1.snd.snd) (pt i_1.fst i_1.snd.snd) x * FK (x 0 - c0, x 1 - c0)) ≤ W x * u x ^ 2
    filter_upwards [h] with z ⟨h0, h1⟩
    --> z : Config 2;  h0 : 0 ≤ W z;  h1 : 1 ≤ W z * FK (z 0 - c0, z 1 - c0)
    --> ⊢ 2 * ∑ i ∈ K, C i * (Ph c0 i.fst i.snd.fst (ps i.fst i.snd.snd) (pt i.fst i.snd.snd) z * u z) - ∑ i ∈ K, ∑ i_1 ∈ K, C i * C i_1 * (Ph c0 i.fst i.snd.fst (ps i.fst i.snd.snd) (pt i.fst i.snd.snd) z * Ph c0 i_1.fst i_1.snd.fst (ps i_1.fst i_1.snd.snd) (pt i_1.fst i_1.snd.snd) z * FK (z 0 - c0, z 1 - c0)) ≤ W z * u z ^ 2
    have key (g u W F : ℝ) (h0 : 0 ≤ W) (h1 : 1 ≤ W*F) : 2*(g*u)-g*g*F ≤ W*u^2 := by
      have : 0 < F := by by_contra! h; /-> h : F ≤ 0  ⊢ False -/ nlinarith
      refine le_of_mul_le_mul_right ?_ this; /-> ⊢ (2 * (g * u) - g * g * F) * F ≤ W * u ^ 2 * F -/ nlinarith [sq_nonneg (g*F-u), mul_nonneg (sub_nonneg.2 h1) (sq_nonneg u)]
    refine le_trans (le_of_eq ?_) (key (∑ k ∈ K, C k * Ph c0 k.1 k.2.1 (ps k.1 k.2.2) (pt k.1 k.2.2) z) _ _ _ h0 h1)
    --> ⊢ … = 2 * ((∑ k ∈ K, C k * Ph c0 k.fst k.snd.fst (ps k.fst k.snd.snd) (pt k.fst k.snd.snd) z) * u z) - ((∑ k ∈ K, C k * Ph c0 k.fst k.snd.fst (ps k.fst k.snd.snd) (pt k.fst k.snd.snd) z) * ∑ k ∈ K, C k * Ph c0 k.fst k.snd.fst (ps k.fst k.snd.snd) (pt k.fst k.snd.snd) z) * FK (z 0 - c0, z 1 - c0)
    rw [sum_mul_sum]; simp only [sum_mul]; congr 1; congr 1; scr; /-> ⊢ … = ∑ x ∈ K, ∑ i ∈ K, C x * Ph c0 x.fst x.snd.fst (ps x.fst x.snd.snd) (pt x.fst x.snd.snd) z * (C i * Ph c0 i.fst i.snd.fst (ps i.fst i.snd.snd) (pt i.fst i.snd.snd) z) * FK (z 0 - c0, z 1 - c0) -/ scr)
  --> L : 2 * ∑ i ∈ K, C i * o i.fst i.snd.fst i.snd.snd - ∑ i ∈ K, ∑ i_1 ∈ K, C i * C i_1 * G i i_1 ≤ ∫ (x : Config 2), W x * u x ^ 2 ∂volume
  have Er := sum_le_sum fun k hk => sum_le_sum fun l hl => (by
    intro a b x y h; rw [abs_le] at h; nlinarith [mul_nonneg (sub_nonneg.2 h.1) (sq_nonneg (a-b)), mul_nonneg (sub_nonneg.2 h.2) (sq_nonneg (a+b))] : ∀ a b x y : ℝ, |x-y| ≤ 1e-22 → a*b*x ≤ a*b*y + 5e-23*(a^2+b^2)) (C k) (C l) _ _ (eG k hk l hl)
  --> Er : ∑ i ∈ K, ∑ i_1 ∈ K, C i * C i_1 * G i i_1 ≤ ∑ i ∈ K, ∑ i_1 ∈ K, ((C i * C i_1 * if i.fst = i_1.fst ∧ i.snd.fst = i_1.snd.fst then Rr i.fst (ps i.fst i.snd.snd) (pt i.fst i.snd.snd) (ps i_1.fst i_1.snd.snd) (pt i_1.fst i_1.snd.snd) else 0) + 5e-23 * (C i ^ 2 + C i_1 ^ 2))
  simp only [sum_add_distrib, ← mul_sum, sum_const, nsmul_eq_mul] at Er
  --> Er : … ≤ (∑ x ∈ K, ∑ x_1 ∈ K, C x * C x_1 * if x.fst = x_1.fst ∧ x.snd.fst = x_1.snd.fst then Rr x.fst (ps x.fst x.snd.snd) (pt x.fst x.snd.snd) (ps x_1.fst x_1.snd.snd) (pt x_1.fst x_1.snd.snd) else 0) + 5e-23 * (↑(#K) * ∑ x ∈ K, C x ^ 2 + ↑(#K) * ∑ x ∈ K, C x ^ 2)
  have cS : (K.card:ℝ) * ∑ k ∈ K, C k^2 ≤ 1000000 * ∑ k ∈ K, C k^2 := by gcongr; /-> ⊢ ↑(#K) ≤ 1000000 -/ exact_mod_cast cK
  refine (sum_le_sum fun b hb => sum_le_sum fun M _ => hc b (mem_range.1 hb) (o b M)).trans ?_
  --> ⊢ ∑ i ∈ range 26, ∑ i_1 ∈ range (dm i), (2 * ∑ i_2 ∈ range (nb i), c i (o i i_1) i_2 * o i i_1 i_2 - quad (nb i) (Rt i) (c i (o i i_1))) ≤ ∫ (z : Config 2), W z * u z ^ 2
  have : ∑ b ∈ range 26, ∑ M ∈ range (dm b), quad (nb b) (Rt b) (c b (o b M)) = ∑ k ∈ K, ∑ l ∈ K, C k*C l*(if k.1 = l.1 ∧ k.2.1 = l.2.1 then Rr k.1 (ps k.1 k.2.2) (pt k.1 k.2.2) (ps l.1 l.2.2) (pt l.1 l.2.2) else 0) + 1e-16*∑ k ∈ K, C k^2 := by
    rw [mul_sum, ← sum_add_distrib]; simp only [hK, sum_sigma]; sc b hb; sc M hM; refine rs_congr fun i hi => ?_
    --> b : ℕ;  hb : b ∈ range 26;  M : ℕ;  hM : M ∈ range (dm b);  i : ℕ;  hi : i < nb b
    --> ⊢ ∑ j ∈ range (nb b), c b (o b M) i * Rt b i j * c b (o b M) j = (∑ x ∈ range 26, ∑ x_1 ∈ range (dm x), ∑ x_2 ∈ range (nb x), C ⟨b, ⟨M, i⟩⟩ * C ⟨x, ⟨x_1, x_2⟩⟩ * if b = x ∧ M = x_1 then Rr b (ps b i) (pt b i) (ps x x_2) (pt x x_2) else 0) + 1e-16 * C ⟨b, ⟨M, i⟩⟩ ^ 2
    simp only [ite_and, mul_ite, mul_zero, sum_ite_irrel, sum_const_zero, sum_ite_eq, hb, hM, if_true, C]
    --> ⊢ … = ∑ x ∈ range (nb b), c b (o b M) i * c b (o b M) x * Rr b (ps b i) (pt b i) (ps b x) (pt b x) + 1e-16 * c b (o b M) i ^ 2
    rw [rs_congr fun j hj => by rw [Rt, if_pos ⟨hi,hj⟩]]
    --> ⊢ ∑ i_1 ∈ range (nb b), c b (o b M) i * (Rr b (ps b i) (pt b i) (ps b i_1) (pt b i_1) + if i = i_1 then 1e-16 else 0) * c b (o b M) i_1 = …
    simp only [mul_add, add_mul, sum_add_distrib]; congr 1; scr; simp [hi]; /-> ⊢ c b (o b M) i * 1e-16 * c b (o b M) i = 1e-16 * c b (o b M) i ^ 2 -/ ring
  have e : ∑ k ∈ K, C k * o k.1 k.2.1 k.2.2 = ∑ b ∈ range 26, ∑ M ∈ range (dm b), ∑ i ∈ range (nb b), c b (o b M) i * o b M i := by simp only [hK, sum_sigma, C]
  simp only [sum_sub_distrib, ← mul_sum]; /-> ⊢ 2 * ∑ i ∈ range 26, ∑ i_1 ∈ range (dm i), … - ∑ x ∈ range 26, ∑ x_1 ∈ range (dm x), quad (nb x) (Rt x) (c x (o x x_1)) ≤ ∫ (z : Config 2), W z * u z ^ 2 -/ linarith
end
end

-- Module Grid
def Grid.Facts : Prop :=
  (((Numerics.«mesh» (0 : ℕ)) = (0 : ℝ)) ∧ (((0 : ℕ) < (Numerics.«NN»)) ∧ (∀ «i» : ℕ, «i» < (Numerics.«NN») → ((Numerics.«mesh» «i») < (Numerics.«mesh» («i» + (1 : ℕ))))))) ∧
  (∀ «k» : ℕ, «k» < (3 : ℕ) → (∀ «i» : ℕ, «i» < (Numerics.«NN») → ((Numerics.«part» «k» («i» + (1 : ℕ))) ≤ (Numerics.«part» «k» «i»)))) ∧
  (∀ «t» : ℕ, «t» < (50000 : ℕ) → (((Numerics.«gidx» «t») ≤ (Numerics.«NN»)) ∧ (((Numerics.«gidx» «t») = (0 : ℕ)) ∨ (((Numerics.«mesh» (Numerics.«gidx» «t»)) ^ (2 : ℕ)) < (((512 : ℝ) * ((Nat.cast «t» : ℝ))) * (((4.172 : ℝ) / (2048 : ℝ)) ^ (2 : ℕ))))))) ∧
  (∀ «k» : ℕ, «k» < (3 : ℕ) → ((Numerics.«gbad» (14 : ℕ) «k» (0 : ℕ) (0 : ℕ) (0 : ℕ)) = (0 : ℕ))) ∧
  True
section
open QM Numerics Finset Real
noncomputable section
def cen (a : ℕ) : Space := !₂[((nuc a 0:ℝ)-1)*4.172, ((nuc a 1:ℝ)-1)*4.172, ((nuc a 2:ℝ)-1)*4.172]
lemma nuclei_eq : nuclei = (List.range 13).map fun a => ((10:ℝ), cen a) := by
  simp only [nuclei, List.range_succ, List.range_zero, List.nil_append, List.cons_append, List.map]
  norm_num [cen, nuc]
lemma nuclei_of : nuclei = nucleiOf 13 (fun _ => 10) fun a k => ((nuc a k:ℝ)-1)*4.172 := nuclei_eq
lemma cen_k (a) (k : Fin 3) : cen a k = ((nuc a k:ℝ)-1)*4.172 := by fin_cases k <;> rfl
lemma cen_d (a b) : ‖cen a - cen b‖ = √(∑ k ∈ range 3, (((nuc a k:ℝ)-1)*4.172-((nuc b k:ℝ)-1)*4.172)^2) := by
  rw [← sqrt_sq (norm_nonneg _), nsq]; /-> ⊢ √((cen a - cen b).ofLp 0 ^ 2 + (cen a - cen b).ofLp 1 ^ 2 + (cen a - cen b).ofLp 2 ^ 2) = … -/ simp [cen_k, sum_range_succ]
lemma pot_eq {N up} (x : Config N) : (molecule N up nuclei).potential x = ∑ i, ∑ j ∈ Iio i, 1/‖x i-x j‖ - ∑ i, ∑ a ∈ range 13, 10/‖x i-cen a‖ + ∑ a ∈ range 13, ∑ b ∈ range a, 100/‖cen a-cen b‖ := by
  simp only [molecule, coulomb, nuclei_of, sum_nucleiOf, nuclearRepulsion_nucleiOf, sum_sub_distrib, cen_d, show (10:ℝ)*10 = 100 by norm_num]; rfl
def ci (r : ℝ) := Nat.findGreatest (fun i => mesh i < r) NN
def st (k : ℕ) (r : ℝ) := pf k (ci r)
lemma pf0 (k i) : 0 ≤ pf k i := by unfold pf; /-> ⊢ 0 ≤ ↑(part k i) / 1099511627776 -/ positivity
lemma ci_le (r) : ci r ≤ NN := Nat.findGreatest_le _
@[fun_prop] lemma st_m (k) : Measurable (st k) := (measurable_of_countable (pf k)).comp (Monotone.measurable (f := ci) fun _ _ h => Nat.findGreatest_mono_left (fun _ k => k.trans_le h) _)
lemma st_b (k r) : |st k r| ≤ ∑ i ∈ range (NN+1), pf k i := by
  rw [st, abs_of_nonneg (pf0 _ _)]; /-> ⊢ pf k (ci r) ≤ ∑ i ∈ range (NN + 1), pf k i -/ exact single_le_sum (fun i _ => pf0 k i) (mem_range.2 (Nat.lt_succ_of_le (ci_le r)))
@[fun_prop] lemma st_slow {X : Type} [NormedAddCommGroup X] [MeasurableSpace X] (k) {r : X → ℝ} (h : Measurable r) : Slow fun x => st k (r x) := ⟨by fun_prop, _, 0, fun x => by simpa using st_b k _⟩
variable (hG : Grid.Facts)
include hG
lemma mesh_le {i j} (h : i ≤ j) (k : j ≤ NN) : mesh i ≤ mesh j := by
  induction j, h using Nat.le_induction with
  --> k : i ≤ NN  ⊢ mesh i ≤ mesh i
  | base => rfl
  --> n : ℕ;  hmn✝ : i ≤ n;  ih : n ≤ NN → mesh i ≤ mesh n;  k : n + 1 ≤ NN  ⊢ mesh i ≤ mesh (n + 1)
  | succ n _ ih => exact (ih (by omega)).trans (hG.1.2.2 n k).le
lemma mesh0 {i} (h : i ≤ NN) : 0 ≤ mesh i := by simpa [hG.1.1] using mesh_le hG i.zero_le h
lemma ci_eq {i r} (h : i < NN) (m : r ∈ Set.Ioc (mesh i) (mesh (i+1))) : ci r = i :=
  Nat.findGreatest_eq_iff.2 ⟨h.le, fun _ => m.1, fun _ a b => (m.2.trans (mesh_le hG a b)).not_gt⟩
lemma ci_spec {r} (h : 0 < r) : mesh (ci r) < r := Nat.findGreatest_spec (P := fun i => mesh i < r) NN.zero_le (by simpa [hG.1.1])
lemma grid {k} (hk : k < 3) (x : Space) : ∑ a ∈ range 13, st k ‖x-cen a‖ ≤ pmax k / 1099511627776 := by
  simp only [st, pf, ← sum_div]; gcongr; norm_cast
  --> ⊢ ∑ x_1 ∈ range 13, part k (ci ‖x - cen x_1‖) ≤ pmax k
  let X (a : ℕ) (j : Fin 3) := |x j*2048/4.172+8192-(6144+2048*nuc a j)|
  let I (j : Fin 3) (i w : ℕ) := ∀ a, (i:ℝ)-(6144+2048*nuc a j) ≤ X a j ∧ (6144+2048*nuc a j)-(i+w) ≤ X a j
  have sp {j i d} (h : I j i (2^(d+1))) : ∃ c < 2, I j (i+c*2^d) (2^d) := by
    rcases le_total (x j*2048/4.172+8192) (i+2^d) with H | H
    --> H : x.ofLp j * 2048 / 4.172 + 8192 ≤ ↑i + 2 ^ d
    · exact ⟨0, by simp, fun a => ⟨by simpa using (h a).1, le_trans (by push_cast; linarith) (neg_le_abs _)⟩⟩
    --> H : ↑i + 2 ^ d ≤ x.ofLp j * 2048 / 4.172 + 8192
    · exact ⟨1, by simp, fun a => ⟨le_trans (by push_cast; linarith) (le_abs_self _), le_trans (by push_cast; rw [pow_succ]; linarith) (h a).2⟩⟩
  have gd' {j i w} (h : I j i w) (a) : (gd a j i w:ℝ)^2 * (4.172/2048)^2 ≤ (x-cen a) j^2 := by
    have : (gd a j i w:ℝ) ≤ X a j := by
      obtain ⟨p,q⟩ := h a
      --> p : ↑i - (6144 + 2048 * ↑(nuc a ↑j)) ≤ X a j;  q : 6144 + 2048 * ↑(nuc a ↑j) - (↑i + ↑w) ≤ X a j
      rcases (by unfold gd; omega : gd a j i w = 0 ∨ gd a j i w + (6144+2048*nuc a j) = i ∨ gd a j i w + (i+w) = 6144+2048*nuc a j) with e | e | e <;> rify at e <;> linarith [show 0 ≤ X a j from abs_nonneg _]
    refine le_trans (b := X a j^2*(4.172/2048)^2) (by gcongr) (le_of_eq ?_)
    --> ⊢ X a j ^ 2 * (4.172 / 2048) ^ 2 = (x - cen a).ofLp j ^ 2
    simp only [X, sq_abs, PiLp.sub_apply, cen_k]; /-> ⊢ (x.ofLp j * 2048 / 4.172 + 8192 - (6144 + 2048 * ↑(nuc a ↑j))) ^ 2 * (4.172 / 2048) ^ 2 = (x.ofLp j - (↑(nuc a ↑j) - 1) * 4.172) ^ 2 -/ ring
  have an {i j} (h : i ≤ j) (l : j ≤ NN) : part k j ≤ part k i := by
    induction j, h using Nat.le_induction with
    --> l : i ≤ NN  ⊢ part k i ≤ part k i
    | base => rfl
    --> n : ℕ;  hmn✝ : i ≤ n;  ih : n ≤ NN → part k n ≤ part k i;  l : n + 1 ≤ NN
    --> ⊢ part k (n + 1) ≤ part k i
    | succ n _ ih => exact (hG.2.1 k hk n l).trans (ih (by omega))
  have lf {p q r w} (a : I 0 p w) (b : I 1 q w) (c : I 2 r w) : ∑ a ∈ range 13, part k (ci ‖x-cen a‖) ≤ gsum k p q r w := by
    refine sum_le_sum fun n _ => an ?_ (ci_le _)
    --> n : ℕ;  x✝ : n ∈ range 13
    --> ⊢ gidx (min ((gd n 0 p w ^ 2 + gd n 1 q w ^ 2 + gd n 2 r w ^ 2) / 512) 49999) ≤ ci ‖x - cen n‖
    generalize ht : min ((gd n 0 p w^2+gd n 1 q w^2+gd n 2 r w^2)/512) 49999 = t
    --> t : ℕ;  ht : min ((gd n 0 p w ^ 2 + gd n 1 q w ^ 2 + gd n 2 r w ^ 2) / 512) 49999 = t
    --> ⊢ gidx t ≤ ci ‖x - cen n‖
    have l : 512*t ≤ gd n 0 p w^2+gd n 1 q w^2+gd n 2 r w^2 := by omega
    obtain ⟨u, v | v⟩ := hG.2.2.1 t (by omega); /-> u : gidx t ≤ NN;  v : gidx t = 0 -/ omega
    --> u : gidx t ≤ NN;  v : mesh (gidx t) ^ 2 < 512 * ↑t * (4.172 / 2048) ^ 2
    refine Nat.le_findGreatest u (lt_of_pow_lt_pow_left₀ 2 (norm_nonneg _) ?_)
    --> ⊢ mesh (gidx t) ^ 2 < ‖x - cen n‖ ^ 2
    have a := gd' a n; have b := gd' b n; have c := gd' c n
    --> a : ↑(gd n (↑0) p w) ^ 2 * (4.172 / 2048) ^ 2 ≤ (x - cen n).ofLp 0 ^ 2
    --> b : ↑(gd n (↑1) q w) ^ 2 * (4.172 / 2048) ^ 2 ≤ (x - cen n).ofLp 1 ^ 2
    --> c : ↑(gd n (↑2) r w) ^ 2 * (4.172 / 2048) ^ 2 ≤ (x - cen n).ofLp 2 ^ 2
    simp only [Fin.val_zero, Fin.val_one, Fin.val_two] at a b c
    --> a : ↑(gd n 0 p w) ^ 2 * (4.172 / 2048) ^ 2 ≤ (x - cen n).ofLp 0 ^ 2
    --> b : ↑(gd n 1 q w) ^ 2 * (4.172 / 2048) ^ 2 ≤ (x - cen n).ofLp 1 ^ 2
    --> c : ↑(gd n 2 r w) ^ 2 * (4.172 / 2048) ^ 2 ≤ (x - cen n).ofLp 2 ^ 2
    rw [nsq]; rify at l; push_cast at v; /-> l : 512 * ↑t ≤ ↑(gd n 0 p w) ^ 2 + ↑(gd n 1 q w) ^ 2 + ↑(gd n 2 r w) ^ 2  ⊢ mesh (gidx t) ^ 2 < (x - cen n).ofLp 0 ^ 2 + (x - cen n).ofLp 1 ^ 2 + (x - cen n).ofLp 2 ^ 2 -/ linarith
  have main (d) : ∀ p q r, I 0 p (2^d) → I 1 q (2^d) → I 2 r (2^d) → gbad d k p q r = 0 → ∑ a ∈ range 13, part k (ci ‖x-cen a‖) ≤ pmax k := by
    induction d with
    --> ⊢ ∀ (p q r : ℕ), I 0 p (2 ^ 0) → I 1 q (2 ^ 0) → I 2 r (2 ^ 0) → gbad 0 k p q r = 0 → …
    | zero => intro p q r a b c h; rw [gbad] at h; split at h; exact (lf a b c).trans ‹_›; /-> p q r : ℕ;  a : I 0 p (2 ^ 0);  b : I 1 q (2 ^ 0);  c : I 2 r (2 ^ 0);  h✝ : ¬gsum k p q r (2 ^ 0) ≤ pmax k;  h : (if 0 = 0 then 1 else ∑ c ∈ range 8, gbad (0 - 1) k (p + c % 2 * 2 ^ (0 - 1)) (q + c / 2 % 2 * 2 ^ (0 - 1)) (r + c / 4 * 2 ^ (0 - 1))) = 0 -/ simp at h
    | succ d ih =>
      --> ih : ∀ (p q r : ℕ), I 0 p (2 ^ d) → I 1 q (2 ^ d) → I 2 r (2 ^ d) → gbad d k p q r = 0 → ∑ a ∈ range 13, part k (ci ‖x - cen a‖) ≤ pmax k
      --> ⊢ ∀ (p q r : ℕ), I 0 p (2 ^ (d + 1)) → I 1 q (2 ^ (d + 1)) → I 2 r (2 ^ (d + 1)) → gbad (d + 1) k p q r = 0 → …
      intro p q r a b c h; rw [gbad] at h; split at h; /-> p q r : ℕ;  a : I 0 p (2 ^ (d + 1));  b : I 1 q (2 ^ (d + 1));  c : I 2 r (2 ^ (d + 1));  h✝ : gsum k p q r (2 ^ (d + 1)) ≤ pmax k;  h : 0 = 0 -/ exact (lf a b c).trans ‹_›
      --> p q r : ℕ;  a : I 0 p (2 ^ (d + 1));  b : I 1 q (2 ^ (d + 1));  c : I 2 r (2 ^ (d + 1))
      --> h✝ : ¬gsum k p q r (2 ^ (d + 1)) ≤ pmax k
      --> h : (if d + 1 = 0 then 1 else ∑ c ∈ range 8, gbad (d + 1 - 1) k (p + c % 2 * 2 ^ (d + 1 - 1)) (q + c / 2 % 2 * 2 ^ (d + 1 - 1)) (r + c / 4 * 2 ^ (d + 1 - 1))) = 0
      obtain ⟨u,_,a⟩ := sp a; obtain ⟨v,_,b⟩ := sp b; obtain ⟨w,_,c⟩ := sp c
      --> u : ℕ;  left✝² : u < 2;  a : I 0 (p + u * 2 ^ d) (2 ^ d);  v : ℕ;  left✝¹ : v < 2
      --> b : I 1 (q + v * 2 ^ d) (2 ^ d);  w : ℕ;  left✝ : w < 2;  c : I 2 (r + w * 2 ^ d) (2 ^ d)
      rw [if_neg (by omega), sum_eq_zero_iff] at h
      --> h : ∀ i ∈ range 8, gbad (d + 1 - 1) k (p + i % 2 * 2 ^ (d + 1 - 1)) (q + i / 2 % 2 * 2 ^ (d + 1 - 1)) (r + i / 4 * 2 ^ (d + 1 - 1)) = 0
      have := h (u+2*v+4*w) (by simp; /-> ⊢ u + 2 * v + 4 * w < 8 -/ omega)
      --> this : gbad (d + 1 - 1) k (p + (u + 2 * v + 4 * w) % 2 * 2 ^ (d + 1 - 1)) (q + (u + 2 * v + 4 * w) / 2 % 2 * 2 ^ (d + 1 - 1)) (r + (u + 2 * v + 4 * w) / 4 * 2 ^ (d + 1 - 1)) = 0
      rw [show (u+2*v+4*w)%2 = u by omega, show (u+2*v+4*w)/2%2 = v by omega, show (u+2*v+4*w)/4 = w by omega] at this
      --> this : gbad (d + 1 - 1) k (p + u * 2 ^ (d + 1 - 1)) (q + v * 2 ^ (d + 1 - 1)) (r + w * 2 ^ (d + 1 - 1)) = 0
      exact ih _ _ _ a b c this
  have r (j) : I j 0 (2^14) := fun a => by
    --> j : Fin 3;  a : ℕ
    --> ⊢ ↑0 - (6144 + 2048 * ↑(nuc a ↑j)) ≤ X a j ∧ 6144 + 2048 * ↑(nuc a ↑j) - (↑0 + ↑(2 ^ 14)) ≤ X a j
    have : (nuc a j:ℝ) < 3 := by exact_mod_cast Nat.mod_lt _ (by norm_num)
    constructor <;> refine le_trans ?_ (abs_nonneg _) <;> push_cast <;> linarith [(nuc a j).cast_nonneg (α := ℝ)]
  exact main 14 0 0 0 (r 0) (r 1) (r 2) (hG.2.2.2.1 k hk)
end
end

-- Module Cell
section
open QM Numerics Finset Real
noncomputable section
abbrev mI (a b : ℝ) := volume.restrict (Set.Ioc a b)
lemma poinc {a b : ℝ} (h : a < b) {R : ℝ → ℝ} (hR : ContDiff ℝ 1 R) (α β : ℝ) (ha : a*R a = α+β*a) (hb : b*R b = α+β*b) :
    a*b/(b-a)*(R b-R a)^2 ≤ ∫ r, r^2*deriv R r^2 - 9/(b-a)^2*(r*R r-(α+β*r))^2 ∂mI a b := by
  have h' := sub_pos.2 h
  --> h' : 0 < b - a
  obtain ⟨w, hw⟩ : ∃ w, w = 3/(b-a) := ⟨_, rfl⟩
  have w0 : 0 < w := by rw [hw]; /-> ⊢ 0 < 3 / (b - a) -/ positivity
  have w3 : w*(b-a) = 3 := by rw [hw]; /-> ⊢ 3 / (b - a) * (b - a) = 3 -/ field_simp
  let e (r) := r*R r-(α+β*r)
  have D (r) (m : r ∈ Set.Icc a b) : HasDerivAt (fun r => 2*β*e r+β^2*r-r*R r^2-w*tan (w*(r-(a+b)/2))*e r^2)
      (r^2*deriv R r^2 - w^2*e r^2 - (R r+r*deriv R r-β+w*tan (w*(r-(a+b)/2))*e r)^2) r := by
    have c : cos (w*(r-(a+b)/2)) ≠ 0 := (cos_pos_of_mem_Ioo ⟨by nlinarith [m.1, pi_gt_three], by nlinarith [m.2, pi_gt_three]⟩).ne'
    have i := hasDerivAt_id' r
    --> i : HasDerivAt (fun x => x) 1 r
    have d := (hR.differentiable one_ne_zero r).hasDerivAt
    --> d : HasDerivAt R (deriv R r) r
    have de : HasDerivAt e _ r := (i.fun_mul d).fun_sub ((i.const_mul β).const_add α)
    --> de : HasDerivAt e (1 * R r + r * deriv R r - β * 1) r
    have t := (hasDerivAt_tan c).comp r ((i.sub_const ((a+b)/2)).const_mul w)
    --> t : HasDerivAt (tan ∘ fun y => w * (y - (a + b) / 2)) (1 / cos (w * (r - (a + b) / 2)) ^ 2 * (w * 1)) r
    rw [← inv_one_add_tan_sq c, one_div, inv_inv] at t
    --> t : HasDerivAt (tan ∘ fun y => w * (y - (a + b) / 2)) ((1 + tan (w * (r - (a + b) / 2)) ^ 2) * (w * 1)) r
    exact ((((de.const_mul (2*β)).fun_add (i.const_mul (β^2))).fun_sub (i.fun_mul (d.fun_pow 2))).fun_sub ((t.const_mul w).fun_mul (de.fun_pow 2))).congr_deriv (by simp only [Function.comp]; push_cast; /-> ⊢ 2 * β * (1 * R r + r * deriv R r - β * 1) + β ^ 2 * 1 - (1 * R r ^ 2 + r * (2 * R r ^ 1 * deriv R r)) - (w * ((1 + tan (w * (r - (a + b) / 2)) ^ 2) * (w * 1)) * e r ^ 2 + w * tan (w * (r - (a + b) / 2)) * (2 * e r ^ 1 * (1 * R r + r * deriv R r - β * 1))) = … - … -/ ring)
  have := hR.continuous; have := hR.continuous_deriv le_rfl
  --> this✝ : Continuous R;  this : Continuous (deriv R)
  rw [← intervalIntegral.integral_of_le h.le]
  --> ⊢ a * b / (b - a) * (R b - R a) ^ 2 ≤ ∫ (x : ℝ) in a..b, x ^ 2 * deriv R x ^ 2 - 9 / (b - a) ^ 2 * (x * R x - (α + β * x)) ^ 2
  refine le_trans (le_of_eq ?_) (intervalIntegral.sub_le_integral_of_hasDeriv_right_of_le h.le (HasDerivAt.continuousOn D) (fun r m => (D r (Set.Ioo_subset_Icc_self m)).hasDerivWithinAt) (Continuous.integrableOn_Icc (by fun_prop)) fun r _ => ?_)
  --> ⊢ a * b / (b - a) * (R b - R a) ^ 2 = 2 * β * e b + β ^ 2 * b - b * R b ^ 2 - w * tan (w * (b - (a + b) / 2)) * e b ^ 2 - (2 * β * e a + β ^ 2 * a - a * R a ^ 2 - w * tan (w * (a - (a + b) / 2)) * e a ^ 2)
  · rw [show e a = 0 from sub_eq_zero.2 ha, show e b = 0 from sub_eq_zero.2 hb, show β = (b*R b-a*R a)/(b-a) by field_simp; linarith]; field_simp; /-> ⊢ a * b * (b - a) * (R b - R a) ^ 2 = (b * R b - a * R a) * ((b - a) * 2 * 0 + b * (b * R b - a * R a)) - b * (b - a) ^ 2 * R b ^ 2 - (b - a) ^ 2 * 0 ^ 2 * w * tan (w * (b * 2 - (a + b)) / 2) - ((b * R b - a * R a) * ((b - a) * 2 * 0 + a * (b * R b - a * R a)) - a * (b - a) ^ 2 * R a ^ 2 - (b - a) ^ 2 * 0 ^ 2 * w * tan (w * (a * 2 - (a + b)) / 2)) -/ ring
  --> r : ℝ;  x✝ : r ∈ Set.Ioo a b
  --> ⊢ r ^ 2 * deriv R r ^ 2 - w ^ 2 * e r ^ 2 - (R r + r * deriv R r - β + w * tan (w * (r - (a + b) / 2)) * e r) ^ 2 ≤ r ^ 2 * deriv R r ^ 2 - 9 / (b - a) ^ 2 * (r * R r - (α + β * r)) ^ 2
  · rw [show 9/(b-a)^2 = w^2 by rw [hw, div_pow]; norm_num]; /-> ⊢ … ≤ r ^ 2 * deriv R r ^ 2 - w ^ 2 * (r * R r - (α + β * r)) ^ 2 -/ exact sub_le_self _ (sq_nonneg _)
lemma cell {a b p Q ql D n0 n1 n2 E : ℝ} {m : ℕ → ℝ} (h : a < b) {R q γ F : ℝ → ℝ} (hR : ContDiff ℝ 1 R) (hp : 0 ≤ p)
   (hk : 0 < 4.5*p/(b-a)^2+ql) (hD : D = 2/(4.5*p/(b-a)^2+ql))
   (hq : ∀ r ∈ Set.Ioc a b, |q r| ≤ Q ∧ ql ≤ q r ∧ p/2*(r^2*deriv R r^2)+q r*(r*R r)^2+2*γ r*(r*R r) ≤ F r)
   (hF : HI (mI a b) F E) (hm : ∀ e, HI (mI a b) (fun r => (q r-D*Q^2)*r^e) (m e))
   (h0 : HI (mI a b) γ n0) (h1 : HI (mI a b) (fun r => r*γ r) n1) (h2 : HI (mI a b) (fun r => γ r^2) n2) :
   (p/2*(a*b/(b-a))+(a/(b-a))^2*(b^2*m 0-2*b*m 1+m 2))*(R a*R a) + (-p*(a*b/(b-a))+2*(a/(b-a))*(b/(b-a))*((a+b)*m 1-a*b*m 0-m 2))*(R a*R b)
    + (p/2*(a*b/(b-a))+(b/(b-a))^2*(a^2*m 0-2*a*m 1+m 2))*(R b*R b) + 2*(a/(b-a)*(b*n0-n1)*R a+b/(b-a)*(n1-a*n0)*R b) - D*n2 ≤ E := by
  have h' := sub_pos.2 h
  --> h' : 0 < b - a
  obtain ⟨α, hα⟩ : ∃ α, α = a*b*(R a-R b)/(b-a) := ⟨_, rfl⟩
  obtain ⟨β, hβ⟩ : ∃ β, β = (b*R b-a*R a)/(b-a) := ⟨_, rfl⟩
  have P := poinc h hR α β (by subst hα hβ; field_simp; ring) (by subst hα hβ; field_simp; /-> ⊢ b * R b * (b - a) = b * (a * (R a - R b) + (b * R b - a * R a)) -/ ring)
  --> P : a * b / (b - a) * (R b - R a) ^ 2 ≤ ∫ (r : ℝ), r ^ 2 * deriv R r ^ 2 - 9 / (b - a) ^ 2 * (r * R r - (α + β * r)) ^ 2 ∂mI a b
  have := hR.continuous; have := hR.continuous_deriv le_rfl
  --> this✝ : Continuous R;  this : Continuous (deriv R)
  have I := HI.of (μ := mI a b) (f := fun r => r^2*deriv R r^2 - 9/(b-a)^2*(r*R r-(α+β*r))^2) (Continuous.integrableOn_Ioc (by fun_prop))
  --> I : HI (mI a b) (fun r => r ^ 2 * deriv R r ^ 2 - 9 / (b - a) ^ 2 * (r * R r - (α + β * r)) ^ 2) (∫ (x : ℝ), x ^ 2 * deriv R x ^ 2 - 9 / (b - a) ^ 2 * (x * R x - (α + β * x)) ^ 2 ∂mI a b)
  have L := (((((((I.mul (p/2)).add ((hm 0).mul (α^2))).add ((hm 1).mul (2*α*β))).add ((hm 2).mul (β^2))).add (h0.mul (2*α))).add (h1.mul (2*β))).sub (h2.mul D)).le hF (by
    --> ⊢ ∀ᵐ (x : ℝ) ∂mI a b, p / 2 * (x ^ 2 * deriv R x ^ 2 - 9 / (b - a) ^ 2 * (x * R x - (α + β * x)) ^ 2) + α ^ 2 * ((q x - D * Q ^ 2) * x ^ 0) + 2 * α * β * ((q x - D * Q ^ 2) * x ^ 1) + β ^ 2 * ((q x - D * Q ^ 2) * x ^ 2) + 2 * α * γ x + 2 * β * (x * γ x) - D * γ x ^ 2 ≤ F x
    filter_upwards [ae_restrict_mem measurableSet_Ioc] with r hr
    --> r : ℝ;  hr : r ∈ Set.Ioc a b
    --> ⊢ p / 2 * (r ^ 2 * deriv R r ^ 2 - 9 / (b - a) ^ 2 * (r * R r - (α + β * r)) ^ 2) + α ^ 2 * ((q r - D * Q ^ 2) * r ^ 0) + 2 * α * β * ((q r - D * Q ^ 2) * r ^ 1) + β ^ 2 * ((q r - D * Q ^ 2) * r ^ 2) + 2 * α * γ r + 2 * β * (r * γ r) - D * γ r ^ 2 ≤ F r
    obtain ⟨a1,a2,a3⟩ := hq r hr
    --> a1 : |q r| ≤ Q;  a2 : ql ≤ q r
    --> a3 : p / 2 * (r ^ 2 * deriv R r ^ 2) + q r * (r * R r) ^ 2 + 2 * γ r * (r * R r) ≤ F r
    have key (k e x y : ℝ) (hk : 0 < k) : 0 ≤ k*e^2+2*e*(x+y)+2/k*(x^2+y^2) := le_of_le_of_eq (b := ((k*e+x+y)^2+(x-y)^2)/k) (by positivity) (by field_simp; /-> k e x y : ℝ;  hk : 0 < k  ⊢ (k * e + x + y) ^ 2 + (x - y) ^ 2 = k * e * (k * e + 2 * (x + y)) + 2 * (x ^ 2 + y ^ 2) -/ ring)
    have K := key _ (r*R r-(α+β*r)) (q r*(α+β*r)) (γ r) hk
    --> K : 0 ≤ (4.5 * p / (b - a) ^ 2 + ql) * (r * R r - (α + β * r)) ^ 2 + 2 * (r * R r - (α + β * r)) * (q r * (α + β * r) + γ r) + 2 / (4.5 * p / (b - a) ^ 2 + ql) * ((q r * (α + β * r)) ^ 2 + γ r ^ 2)
    rw [← hD] at K
    --> K : 0 ≤ … + D * ((q r * (α + β * r)) ^ 2 + γ r ^ 2)
    have D0 : 0 ≤ D := by rw [hD]; /-> ⊢ 0 ≤ 2 / (4.5 * p / (b - a) ^ 2 + ql) -/ positivity
    have q2 : q r^2 ≤ Q^2 := sq_le_sq' (abs_le.1 a1).1 (abs_le.1 a1).2
    linear_combination K + a3 + mul_le_mul_of_nonneg_right a2 (sq_nonneg (r*R r-(α+β*r))) + mul_le_mul_of_nonneg_right q2 (mul_nonneg D0 (sq_nonneg (α+β*r))))
  --> L : p / 2 * ∫ (x : ℝ), x ^ 2 * deriv R x ^ 2 - 9 / (b - a) ^ 2 * (x * R x - (α + β * x)) ^ 2 ∂mI a b + α ^ 2 * m 0 + 2 * α * β * m 1 + β ^ 2 * m 2 + 2 * α * n0 + 2 * β * n1 - D * n2 ≤ E
  have P := mul_le_mul_of_nonneg_left P (by positivity : 0 ≤ p/2)
  --> P : p / 2 * (a * b / (b - a) * (R b - R a) ^ 2) ≤ p / 2 * …
  subst hα hβ; linear_combination L + P
def UU (μ r : ℝ) := 1/r - softCoulomb μ r
lemma UU0 (μ) {r} (h : 0 < r) : 0 ≤ UU μ r := sub_nonneg.2 (softCoulomb_le μ h)
lemma soft_sub (μ ν r : ℝ) : softCoulomb ν r - softCoulomb μ r = 2/√π*∫ t in μ..ν, exp (-t^2*r^2) := by
  rw [softCoulomb, softCoulomb, ← mul_sub, intervalIntegral.integral_interval_sub_left] <;> exact Continuous.intervalIntegrable (by fun_prop) _ _
lemma UU_anti (μ) {r R} (h : 0 < r) (l : r ≤ R) : UU μ R ≤ UU μ r := …  -- left out, as it's proved elsewhere
end
end

-- Module One
def One.Facts : Prop :=
  (((0 : ℝ) < Numerics.«qtail») ∧ (((0 : ℝ) < (Numerics.«mesh» (Numerics.«NN»))) ∧ ((∑ «j» ∈ Finset.range (4 : ℕ), (Numerics.«rq» «j»)) = (10 : ℝ)))) ∧
  (∀ «l» : ℕ, «l» < (7 : ℕ) → (∀ «i» : ℕ, «i» < (Numerics.«NN») → ((0 : ℝ) < (Numerics.«cK» «l» «i»)))) ∧
  (∀ «i» : ℕ, «i» < (Numerics.«NN») → ((0 : ℝ) ≤ ((Numerics.«cP» (7 : ℕ) «i» (0 : ℕ)) + (∑ «k» ∈ Finset.range (3 : ℕ), (min (0 : ℝ) (Numerics.«cP» (7 : ℕ) «i» («k» + (1 : ℕ)))))))) ∧
  (∀ «l» : ℕ, «l» < (7 : ℕ) → (Numerics.psd ((Numerics.«NN») + (48 : ℕ)) fun «i» «j» : ℕ => (Numerics.«feM» «l» «i» «j»))) ∧
  True
section
open QM Numerics Finset Real
noncomputable section
def vA (r : ℝ) := -10/r + ∑ j ∈ range 4, rq j * softCoulomb (rmu j) r
def vT (r : ℝ) := st 1 r + 1e-8/r^2 + vA r
def vL (l : ℕ) (r : ℝ) := st 0 r * (l*(l+1))/2/r^2 + vT r
def cq (l i : ℕ) (r : ℝ) := ∑ k ∈ range 4, cP l i k * ((r^2-mesh i^2)/(mesh (i+1)^2-mesh i^2))^k
def rE (l : ℕ) (R : ℝ → ℝ) (r : ℝ) := st 0 r * ((r^2*deriv R r^2 + l*(l+1)*R r^2)/2) + r^2*vT r*R r^2
lemma rE_eq (l R) {r : ℝ} (h : 0 < r) : rE l R r = st 0 r/2*(r^2*deriv R r^2) + vL l r*(r*R r)^2 := by unfold rE vL; field_simp; /-> ⊢ st 0 r * (r ^ 2 * deriv R r ^ 2 + ↑l * (↑l + 1) * R r ^ 2) + r ^ 2 * R r ^ 2 * 2 * vT r = st 0 r * r ^ 2 * deriv R r ^ 2 + R r ^ 2 * (st 0 r * ↑l * (↑l + 1) + r ^ 2 * 2 * vT r) -/ ring
lemma st0 (k r) : 0 ≤ st k r := pf0 _ _
lemma vT_w : Weight fun r => r^2*vT r := by
  obtain ⟨n, h⟩ : Weight fun r : ℝ => r^2*st 1 r+1e-8-10*r+r^2*∑ j ∈ range 4, rq j * softCoulomb (rmu j) r := Slow.weight (by fun_prop)
  refine ⟨n, h.congr ?_⟩
  --> ⊢ (fun x => (fun r => r ^ 2 * st 1 r + 1e-8 - 10 * r + r ^ 2 * ∑ j ∈ range 4, rq j * softCoulomb (rmu j) r) x / (1 + ‖x‖) ^ n) =ᵐ[volume] fun x => (fun r => r ^ 2 * vT r) x / (1 + ‖x‖) ^ n
  filter_upwards [volume.ae_ne (0:ℝ)] with r hr
  --> r : ℝ;  hr : r ≠ 0
  --> ⊢ (r ^ 2 * st 1 r + 1e-8 - 10 * r + …) / (1 + ‖r‖) ^ n = r ^ 2 * vT r / (1 + ‖r‖) ^ n
  unfold vT vA; congr 1; field_simp; /-> ⊢ r ^ 2 * st 1 r + 1e-8 - r * 10 + r ^ 2 * ∑ x ∈ range 4, rq x * softCoulomb (rmu x) r = r ^ 2 * st 1 r + 1e-8 + r * (-10 + r * ∑ x ∈ range 4, rq x * softCoulomb (rmu x) r) -/ ring
lemma w_loc {f : ℝ → ℝ} (h : Weight f) : LocallyIntegrable f := by
  obtain ⟨n, h⟩ := h
  --> n : ℕ;  h : Integrable (fun x => f x / (1 + ‖x‖) ^ n) volume
  refine (h.locallyIntegrable.mul_continuous (g := fun x => (1+‖x‖)^n) (by fun_prop)).congr (.of_forall fun x => ?_)
  --> x : ℝ  ⊢ (fun x => f x / (1 + ‖x‖) ^ n * (1 + ‖x‖) ^ n) x = f x
  dsimp only; /-> ⊢ f x / (1 + ‖x‖) ^ n * (1 + ‖x‖) ^ n = f x -/ field_simp
lemma gm_eq (c k a i) : gm c k a i = c*(tailJ k a (mesh i) - tailJ k a (mesh (i+1))) := by unfold gm; /-> ⊢ (if c = 0 then 0 else …) = c * (tailJ k a (mesh i) - tailJ k a (mesh (i + 1))) -/ split_ifs with h <;> simp [h]
lemma swin {n o N : ℕ} (h : o+N ≤ n) (f : ℕ → ℝ) : ∑ i ∈ range n, (if o ≤ i ∧ i < o+N then f i else 0) = ∑ i ∈ range N, f (o+i) := by
  rw [← sum_filter, show (range n).filter (fun i => o ≤ i ∧ i < o+N) = Ico o (o+N) by ext; simp; omega, sum_Ico_eq_sum_range]; simp
lemma swin0 {n N : ℕ} (h : N ≤ n) (f : ℕ → ℝ) : ∑ i ∈ range n, (if i < N then f i else 0) = ∑ i ∈ range N, f i := by simpa using swin (o := 0) (by simpa) f
variable (hB : Base.Facts) (hG : Grid.Facts) (hO : One.Facts)
include hG in
lemma cq_le (l) {i r} (hi : i < NN) (m : r ∈ Set.Ioc (mesh i) (mesh (i+1))) : cq l i r ≤ vL l r ∧ |cq l i r - cP l i 0| ≤ cW l i ∧ cP l i 0 + ∑ k ∈ range 3, min 0 (cP l i (k+1)) ≤ cq l i r := by
  have a0 := mesh0 hG hi.le; have r0 := a0.trans_lt m.1; have p0 := pf0 0 i; have ab := hG.1.2.2 i hi
  --> a0 : 0 ≤ mesh i;  r0 : 0 < r;  p0 : 0 ≤ pf 0 i;  ab : mesh i < mesh (i + 1)
  obtain ⟨m1,m2⟩ := id m
  --> m1 : mesh i < r;  m2 : r ≤ mesh (i + 1)
  constructor
  --> ⊢ cq l i r ≤ vL l r
  · have := ((minorant_poles (r₀ := 0) (n := 3) (cy l i) (-10) (.inl (by unfold cy; positivity))).add (.sum (J := 4) fun j _ => minorant_soft (rq j) (rmu j))) (mesh i) (mesh (i+1)) r le_rfl a0 r0 m1.le fun _ => m2
    --> this : ∑ k ∈ range (3 + 1), (fun r R k => qm_below_poles (cy l i) (-10) 3 r R k + ∑ j ∈ range 4, qm_below_soft (rq j) (rmu j) 3 r R k) (mesh i) (mesh (i + 1)) k * (if mesh i < mesh (i + 1) then (r ^ 2 - mesh i ^ 2) / (mesh (i + 1) ^ 2 - mesh i ^ 2) else 0) ^ k ≤ (fun x => cy l i / x ^ 2 + -10 / x + ∑ j ∈ range 4, rq j * softCoulomb (rmu j) x) r
    simp only [if_pos ab, show 3+1 = 4 from rfl] at this
    --> this : ∑ x ∈ range 4, (qm_below_poles (cy l i) (-10) 3 (mesh i) (mesh (i + 1)) x + ∑ j ∈ range 4, qm_below_soft (rq j) (rmu j) 3 (mesh i) (mesh (i + 1)) x) * ((r ^ 2 - mesh i ^ 2) / (mesh (i + 1) ^ 2 - mesh i ^ 2)) ^ x ≤ cy l i / r ^ 2 + -10 / r + ∑ j ∈ range 4, rq j * softCoulomb (rmu j) r
    have y : cy l i/r^2 ≤ (pf 0 i*(l*(l+1))/2+1e-8)/r^2 := by unfold cy; push_cast; gcongr; /-> ⊢ (if i = 0 then min (↑l * (↑l + 1)) 2 else ↑l * (↑l + 1)) ≤ ↑l * (↑l + 1) -/ split_ifs <;> simp
    simp only [cq, cP, add_mul _ (ite ..), sum_add_distrib, ite_mul, zero_mul, sum_ite_eq', mem_range, Nat.ofNat_pos, if_true, vL, vT, vA, st, ci_eq hG hi m]
    --> ⊢ ∑ x ∈ range 4, (qm_below_poles (cy l i) (-10) 3 (mesh i) (mesh (i + 1)) x + ∑ j ∈ range 4, qm_below_soft (rq j) (rmu j) 3 (mesh i) (mesh (i + 1)) x) * ((r ^ 2 - mesh i ^ 2) / (mesh (i + 1) ^ 2 - mesh i ^ 2)) ^ x + pf 1 i * ((r ^ 2 - mesh i ^ 2) / (mesh (i + 1) ^ 2 - mesh i ^ 2)) ^ 0 ≤ pf 0 i * (↑l * (↑l + 1)) / 2 / r ^ 2 + (pf 1 i + 1e-8 / r ^ 2 + (-10 / r + ∑ j ∈ range 4, rq j * softCoulomb (rmu j) r))
    linear_combination this + y
  --> ⊢ |cq l i r - cP l i 0| ≤ cW l i ∧ cP l i 0 + ∑ k ∈ range 3, min 0 (cP l i (k + 1)) ≤ cq l i r
  have t0 : 0 ≤ (r^2-mesh i^2)/(mesh (i+1)^2-mesh i^2) := div_nonneg (by nlinarith) (by nlinarith)
  have t1 : (r^2-mesh i^2)/(mesh (i+1)^2-mesh i^2) ≤ 1 := div_le_one_of_le₀ (by nlinarith) (by nlinarith)
  unfold cq; rw [sum_range_succ' _ 3, pow_zero, mul_one, add_sub_cancel_right, add_comm (cP l i 0)]
  --> ⊢ |∑ k ∈ range 3, cP l i (k + 1) * ((r ^ 2 - mesh i ^ 2) / (mesh (i + 1) ^ 2 - mesh i ^ 2)) ^ (k + 1)| ≤ cW l i ∧ … + cP l i 0 ≤ ∑ k ∈ range 3, cP l i (k + 1) * ((r ^ 2 - mesh i ^ 2) / (mesh (i + 1) ^ 2 - mesh i ^ 2)) ^ (k + 1) + cP l i 0
  constructor
  --> ⊢ |∑ k ∈ range 3, cP l i (k + 1) * ((r ^ 2 - mesh i ^ 2) / (mesh (i + 1) ^ 2 - mesh i ^ 2)) ^ (k + 1)| ≤ cW l i
  · refine (abs_sum_le_sum_abs _ _).trans (sum_le_sum fun k _ => ?_)
    --> k : ℕ;  x✝ : k ∈ range 3
    --> ⊢ |cP l i (k + 1) * ((r ^ 2 - mesh i ^ 2) / (mesh (i + 1) ^ 2 - mesh i ^ 2)) ^ (k + 1)| ≤ |cP l i (k + 1)|
    rw [abs_mul, abs_of_nonneg (pow_nonneg t0 _)]; /-> ⊢ |cP l i (k + 1)| * ((r ^ 2 - mesh i ^ 2) / (mesh (i + 1) ^ 2 - mesh i ^ 2)) ^ (k + 1) ≤ |cP l i (k + 1)| -/ exact mul_le_of_le_one_right (abs_nonneg _) (pow_le_one₀ t0 t1)
  --> ⊢ ∑ k ∈ range 3, min 0 (cP l i (k + 1)) + cP l i 0 ≤ ∑ k ∈ range 3, cP l i (k + 1) * ((r ^ 2 - mesh i ^ 2) / (mesh (i + 1) ^ 2 - mesh i ^ 2)) ^ (k + 1) + cP l i 0
  · gcongr with k _; /-> k : ℕ;  a✝ : k ∈ range 3  ⊢ min 0 (cP l i (k + 1)) ≤ cP l i (k + 1) * ((r ^ 2 - mesh i ^ 2) / (mesh (i + 1) ^ 2 - mesh i ^ 2)) ^ (k + 1) -/ nlinarith [pow_nonneg t0 (k+1), pow_le_one₀ t0 t1 (n := k+1), min_le_left 0 (cP l i (k+1)), min_le_right 0 (cP l i (k+1))]
include hO in
lemma tail_le (l) {r} (h : mesh NN < r) : qtail ≤ vL l r := by
  have a0 : 0 < mesh NN := hO.1.2.1
  have r0 := a0.trans h
  --> r0 : 0 < r
  have e : vA r = -∑ j ∈ range 4, rq j * UU (rmu j) r := by simp only [vA, UU, mul_sub, sum_sub_distrib, ← sum_mul, hO.1.2.2]; /-> ⊢ -10 / r + ∑ j ∈ range 4, rq j * softCoulomb (rmu j) r = -(10 * (1 / r) - ∑ x ∈ range 4, rq x * softCoulomb (rmu x) r) -/ ring
  have : ∑ j ∈ range 4, rq j * UU (rmu j) r ≤ ∑ j ∈ range 4, |rq j| * nU (rmu j) (mesh NN) := sum_le_sum fun j _ =>
    mul_le_mul (le_abs_self _) ((UU_anti _ a0 h.le).trans_eq (by rw [UU, softCoulomb_eq_erf _ a0.ne', nU])) (UU0 _ r0) (abs_nonneg _)
  have p := st0 0 r
  --> p : 0 ≤ st 0 r
  have : 0 ≤ st 0 r * (l*(l+1))/2/r^2 + 1e-8/r^2 := by positivity
  rw [qtail, vL, vT, e, st.eq_1 1, show ci r = NN from Nat.findGreatest_eq h]; /-> ⊢ pf 1 NN - ∑ j ∈ range 4, |rq j| * nU (rmu j) (mesh NN) ≤ st 0 r * (↑l * (↑l + 1)) / 2 / r ^ 2 + (pf 1 NN + 1e-8 / r ^ 2 + -∑ j ∈ range 4, rq j * UU (rmu j) r) -/ linarith
include hB hG hO
set_option maxHeartbeats 2000000 in
lemma radial {l} (hl : l < 7) {R : ℝ → ℝ} (hR : Test R) : quad 47 (Xl l) (fun s => amp l s * ∫ r in Set.Ioi 0, gs (l+1) (sal s) r * r * R r) ≤ radialEnergy (st 0) vT l R := by
  generalize hb : (fun s => amp l s * ∫ r in Set.Ioi 0, gs (l+1) (sal s) r * r * R r) = b
  --> b : ℕ → ℝ;  hb : (fun s => amp l s * ∫ (r : ℝ) in Set.Ioi 0, gs (l + 1) (sal s) r * r * R r) = b
  --> ⊢ quad 47 (Xl l) b ≤ radialEnergy (st 0) vT l R
  obtain ⟨z, z0, z1, z2⟩ : ∃ z : ℕ → ℝ, z 0 = 0 ∧ (∀ i < NN, z (i+1) = R (mesh (i+1))) ∧ ∀ s, z (NN+1+s) = b s :=
    ⟨fun i => if i = 0 then 0 else if i ≤ NN then R (mesh i) else b (i-(NN+1)), by simp, by simp +contextual, fun s => by simp; /-> s : ℕ  ⊢ NN + 1 + s ≤ NN → R (mesh (NN + 1 + s)) = b s -/ omega⟩
  obtain ⟨c, hc⟩ : ∃ c : ℕ → ℝ, ∀ s, c s = ∑ i ∈ range (NN+48), feK l s i * z i := ⟨_, fun _ => rfl⟩
  let γ (r) := ∑ s ∈ range 47, c s * (amp l s * gs (l+1) (sal s) r)
  let F (r) := rE l R r + 2*γ r*(r*R r)
  have dR : Test (deriv R) := hR.pd 1
  have I : Integrable (rE l R) := Integrable.add (by fun_prop) (vT_w.mul_rapid (by fun_prop)).integrable
  have HF (S) : HI (volume.restrict S) F ((∫ r in S, rE l R r) + 2*∑ s ∈ range 47, c s*(amp l s*∫ r in S, gs (l+1) (sal s) r*r*R r)) :=
    ((HI.of I.restrict).add ((HI.rs 47 fun s _ => ((HI.of (hR.integrable_mul (f := fun r => gs (l+1) (sal s) r*r) (by fun_prop)).restrict).mul _).mul _).mul 2)).cv (fun r => by simp only [F, γ, mul_sum, sum_mul]; congr 1; scr) rfl
  have γ2 (r) : γ r^2 = ∑ s ∈ range 47, ∑ t ∈ range 47, c s*c t*(amp l s*amp l t*gs (l+1+(l+1)) (sal s+sal t) r) := by simp only [γ, sq, sum_mul_sum, ← gs_mul]; /-> ⊢ ∑ i ∈ range 47, ∑ j ∈ range 47, c i * (amp l i * gs (l + 1) (sal i) r) * (c j * (amp l j * gs (l + 1) (sal j) r)) = ∑ x ∈ range 47, ∑ x_1 ∈ range 47, c x * c x_1 * (amp l x * amp l x_1 * (gs (l + 1) (sal x) r * gs (l + 1) (sal x_1) r)) -/ scr
  have C (i) (hi : i ∈ range NN) : cA l i*(z i*z i)+cB l i*(z i*z (i+1))+cC l i*(z (i+1)*z (i+1)) + 2*∑ s ∈ range 47, c s*(cG0 l s i*z i+cG1 l s i*z (i+1))
      - ∑ s ∈ range 47, ∑ t ∈ range 47, c s*c t*(2/cK l i*gm (amp l s*amp l t) (l+1+(l+1)) (sal s+sal t) i) ≤ ∫ r in mesh i..mesh (i+1), F r := by
    rw [mem_range] at hi
    --> hi : i < NN
    have ab := hG.1.2.2 i hi
    --> ab : mesh i < mesh (i + 1)
    have P (e : ℕ) : HI (mI (mesh i) (mesh (i+1))) (fun r => r^e) (pm i e) := ⟨(continuous_pow e).integrableOn_Ioc, by rw [← intervalIntegral.integral_of_le ab.le, integral_pow, pm]⟩
    have K := cell (q := cq l i) (γ := γ) (F := F) (m := cm l i) (Q := |cP l i 0|+cW l i) (ql := cP l i 0-cW l i) (D := 2/cK l i) ab (hR.smooth.of_le (by simp)) (pf0 0 i) (hO.2.1 l hl i hi) rfl (fun r m => by
        --> r : ℝ;  m : r ∈ Set.Ioc (mesh i) (mesh (i + 1))
        --> ⊢ |cq l i r| ≤ |cP l i 0| + cW l i ∧ cP l i 0 - cW l i ≤ cq l i r ∧ pf 0 i / 2 * (r ^ 2 * deriv R r ^ 2) + cq l i r * (r * R r) ^ 2 + 2 * γ r * (r * R r) ≤ F r
        obtain ⟨a,b,-⟩ := cq_le hG l hi m
        --> hb : (fun s => amp l s * ∫ (r : ℝ) in Set.Ioi 0, gs (l + 1) (sal s) r * r * R r) = b✝
        --> z2 : ∀ (s : ℕ), z (NN + 1 + s) = b✝ s;  a : cq l i r ≤ vL l r;  b : |cq l i r - cP l i 0| ≤ cW l i
        refine ⟨by linarith [abs_sub_abs_le_abs_sub (cq l i r) (cP l i 0)], by linarith [(abs_le.1 b).1], ?_⟩
        --> ⊢ pf 0 i / 2 * (r ^ 2 * deriv R r ^ 2) + cq l i r * (r * R r) ^ 2 + 2 * γ r * (r * R r) ≤ F r
        simp only [F]; rw [rE_eq _ _ ((mesh0 hG hi.le).trans_lt m.1), st, ci_eq hG hi m]; /-> ⊢ … ≤ pf 0 i / 2 * (r ^ 2 * deriv R r ^ 2) + vL l r * (r * R r) ^ 2 + 2 * γ r * (r * R r) -/ gcongr)
      (.of (HF _).i) (fun e => by
        --> e : ℕ
        --> ⊢ HI (mI (mesh i) (mesh (i + 1))) (fun r => (cq l i r - 2 / cK l i * (|cP l i 0| + cW l i) ^ 2) * r ^ e) (cm l i e)
        unfold cm
        --> ⊢ HI (mI (mesh i) (mesh (i + 1))) … (∑ k ∈ range 4, cP l i k / (mesh (i + 1) ^ 2 - mesh i ^ 2) ^ k * ∑ j ∈ range (k + 1), (-mesh i ^ 2) ^ (k - j) * ↑(k.choose j) * pm i (2 * j + e) - 2 / cK l i * (|cP l i 0| + cW l i) ^ 2 * pm i e)
        refine ((HI.rs 4 fun k _ => (HI.rs (k+1) fun j _ => (P (2*j+e)).mul _).mul _).sub ((P e).mul _)).cv (fun r => ?_) rfl
        --> r : ℝ
        --> ⊢ … = ∑ i_1 ∈ range 4, cP l i i_1 / (mesh (i + 1) ^ 2 - mesh i ^ 2) ^ i_1 * ∑ i_2 ∈ range (i_1 + 1), (-mesh i ^ 2) ^ (i_1 - i_2) * ↑(i_1.choose i_2) * r ^ (2 * i_2 + e) - … * r ^ e
        rw [sub_mul, cq, sum_mul]; congr 1; sc k hk; rw [div_pow, sub_eq_add_neg (r^2), add_pow]; simp only [sum_div, mul_sum, sum_mul]; /-> k : ℕ;  hk : k ∈ range 4  ⊢ ∑ i_1 ∈ range (k + 1), cP l i k * ((r ^ 2) ^ i_1 * (-mesh i ^ 2) ^ (k - i_1) * ↑(k.choose i_1) / (mesh (i + 1) ^ 2 - mesh i ^ 2) ^ k) * r ^ e = ∑ i_1 ∈ range (k + 1), cP l i k / (mesh (i + 1) ^ 2 - mesh i ^ 2) ^ k * ((-mesh i ^ 2) ^ (k - i_1) * ↑(k.choose i_1) * r ^ (2 * i_1 + e)) -/ scr)
      (HI.rs 47 fun s hs => ((gs_cell (l+1) (sal_pos hB hs) ab.le).mul (amp l s)).mul (c s))
      ((HI.rs 47 fun s hs => ((gs_cell (l+2) (sal_pos hB hs) ab.le).mul (amp l s)).mul (c s)).cv (fun r => by simp only [γ, mul_sum, gs]; scr) rfl)
      ((HI.rs 47 fun s hs => HI.rs 47 fun t ht => ((gs_cell _ (add_pos (sal_pos hB hs) (sal_pos hB ht)) ab.le).mul _).mul _).cv γ2 rfl)
    rw [intervalIntegral.integral_of_le ab.le]; refine le_trans (le_of_eq ?_) K
    simp only [← gm_eq, z1 i hi, cA, cB, cC, cG0, cG1]
    have : mesh i = 0 ∨ z i = R (mesh i) := by
      rcases i with _ | i; /-> hi : 0 < NN;  ab : mesh 0 < mesh (0 + 1);  P : ∀ (e : ℕ), HI (mI (mesh 0) (mesh (0 + 1))) (fun r => r ^ e) (pm 0 e)  ⊢ mesh 0 = 0 ∨ z 0 = R (mesh 0) -/ exacts [.inl hG.1.1, .inr (z1 i (by omega))]
    refine congrArg₂ _ (congrArg₂ _ ?_ (congrArg _ ?_)) ?_
    · rcases this with h | h <;> rw [h]; /-> h : mesh i = 0  ⊢ (long) -/ ring
    · simp only [mul_sum, ← sum_sub_distrib, sum_mul, ← sum_add_distrib]; rcases this with h | h <;> rw [h] <;> scr
    --> ⊢ … = 2 / cK l i * ∑ x ∈ range 47, ∑ x_1 ∈ range 47, c x * c x_1 * gm (amp l x * amp l x_1) (l + 1 + (l + 1)) (sal x + sal x_1) i
    · simp only [mul_sum]; /-> ⊢ … = ∑ x ∈ range 47, ∑ i_1 ∈ range 47, 2 / cK l i * (c x * c i_1 * gm (amp l x * amp l i_1) (l + 1 + (l + 1)) (sal x + sal i_1) i) -/ scr
  have q0 : 0 < qtail := hO.1.1
  have T := (((HI.rs 47 fun s hs => HI.rs 47 fun t ht => ((gs_tail _ (add_pos (sal_pos hB hs) (sal_pos hB ht)) (mesh NN)).mul _).mul _).cv γ2 rfl).mul (-(1/qtail))).le (.of (HF _).i) (by
    --> ⊢ ∀ᵐ (x : ℝ) ∂volume.restrict (Set.Ioi (mesh NN)), -(1 / qtail) * γ x ^ 2 ≤ F x
    filter_upwards [ae_restrict_mem measurableSet_Ioi] with r hr
    --> r : ℝ;  hr : r ∈ Set.Ioi (mesh NN)  ⊢ -(1 / qtail) * γ r ^ 2 ≤ F r
    have := st0 0 r
    --> this : 0 ≤ st 0 r
    have a : 0 ≤ st 0 r/2*(r^2*deriv R r^2) := by positivity
    have b : 0 ≤ qtail*(r*R r)^2+2*γ r*(r*R r)+1/qtail*γ r^2 := le_of_le_of_eq (b := (qtail*(r*R r)+γ r)^2/qtail) (by positivity) (by field_simp; /-> ⊢ (qtail * r * R r + γ r) ^ 2 = qtail * r * R r * (qtail * r * R r + γ r * 2) + γ r ^ 2 -/ ring)
    simp only [F]; rw [rE_eq _ _ (lt_trans hO.1.2.1 hr)]; /-> ⊢ -(1 / qtail) * γ r ^ 2 ≤ st 0 r / 2 * (r ^ 2 * deriv R r ^ 2) + vL l r * (r * R r) ^ 2 + 2 * γ r * (r * R r) -/ linarith [mul_le_mul_of_nonneg_right (tail_le hO l hr) (sq_nonneg (r*R r))])
  --> T : -(1 / qtail) * ∑ i ∈ range 47, ∑ i_1 ∈ range 47, c i * c i_1 * (amp l i * amp l i_1 * tailJ (l + 1 + (l + 1)) (sal i + sal i_1) (mesh NN)) ≤ ∫ (x : ℝ) in Set.Ioi (mesh NN), F x
  have S := add_le_add (sum_le_sum C) T
  rw [intervalIntegral.sum_integral_adjacent_intervals (fun _ _ => ⟨(HF _).i, (HF _).i⟩), intervalIntegral.integral_interval_add_Ioi (HF _).i (HF _).i, hG.1.1, (HF _).e] at S
  simp only [funext_iff.1 hb] at S
  have eH (s) (hs : s < 47) : ∑ j ∈ range (NN+48), feH l s j*z j = 2*∑ i ∈ range NN, (cG0 l s i*z i+cG1 l s i*z (i+1)) - 2*b s - ∑ t ∈ range 47, Gam l s t*c t := by
    simp only [feH, sub_mul, add_mul, sum_add_distrib, sum_sub_distrib, mul_assoc, ← mul_sum, ite_mul, zero_mul, sum_ite_eq', sum_mul]
    rw [swin0 (by omega), swin (by omega), if_pos (by simp; omega), z2, sum_comm]; simp only [← mul_sum, ← hc, add_comm 1, Nat.add_sub_cancel]; /-> ⊢ 2 * ∑ i ∈ range NN, cG0 l s i * z i + 2 * ∑ x ∈ range NN, cG1 l s x * z (x + 1) - 2 * b s - ∑ x ∈ range 47, Gam l s x * c x = 2 * (∑ x ∈ range NN, cG0 l s x * z x + ∑ x ∈ range NN, cG1 l s x * z (x + 1)) - 2 * b s - ∑ t ∈ range 47, Gam l s t * c t -/ ring
  have M := hO.2.2.2.1 l hl z
  have eM : ∑ i ∈ range (NN+48), ∑ j ∈ range (NN+48), z i*feM l i j*z j = ∑ i ∈ range NN, (cA l i*(z i*z i)+cB l i*(z i*z (i+1))) + ∑ i ∈ range NN, cC l i*(z (i+1)*z (i+1)) - quad 47 (Xl l) b + ∑ s ∈ range 47, c s*∑ j ∈ range (NN+48), feH l s j*z j := by
    rw [sum_add_distrib]; simp only [feM, mul_add, mul_sub, add_mul, sub_mul, sum_add_distrib, sum_sub_distrib, mul_ite, ite_mul, mul_zero, zero_mul, sum_ite_irrel, sum_const_zero, sum_ite_eq', z0, ite_self, add_zero]
    simp only [swin (n := NN+48) (o := NN+1) (N := 47) (by omega), swin (n := NN+48) (o := 1) (N := NN) (by omega), swin0 (n := NN+48) (N := NN) (by omega), Nat.add_sub_cancel_left, z2, sum_add_distrib]
    refine congrArg₂ _ (congrArg₂ _ (congrArg₂ _ (congrArg₂ _ ?_ ?_) ?_) rfl) ?_
    --> ⊢ (∑ x ∈ range NN, if x ∈ range (NN + 48) then z x * cA l x * z x else 0) = ∑ x ∈ range NN, cA l x * (z x * z x)
    iterate 3 (refine rs_congr fun i hi => ?_; rw [if_pos (by simp; omega)]; ring_nf)
    --> ⊢ ∑ x ∈ range (NN + 48), ∑ x_1 ∈ range (NN + 48), (z x * ∑ s ∈ range 47, feK l s x * feH l s x_1) * z x_1 = …
    simp only [hc, sum_mul_sum]; simp only [mul_sum, sum_mul]; rw [sum_comm_cycle]; /-> ⊢ ∑ z_1 ∈ range 47, ∑ x ∈ range (NN + 48), ∑ y ∈ range (NN + 48), z x * (feK l z_1 x * feH l z_1 y) * z y = ∑ x ∈ range 47, ∑ i ∈ range (NN + 48), ∑ j ∈ range (NN + 48), feK l x i * z i * (feH l x j * z j) -/ scr
  rw [eM, rs_congr (n := 47) fun s hs => by rw [eH s hs]] at M
  --> M : 0 ≤ ∑ i ∈ range NN, (cA l i * (z i * z i) + cB l i * (z i * z (i + 1))) + ∑ i ∈ range NN, cC l i * (z (i + 1) * z (i + 1)) - quad 47 (Xl l) b + ∑ i ∈ range 47, c i * (2 * ∑ i_1 ∈ range NN, (cG0 l i i_1 * z i_1 + cG1 l i i_1 * z (i_1 + 1)) - 2 * b i - ∑ t ∈ range 47, Gam l i t * c t)
  change _ ≤ ∫ r in Set.Ioi 0, rE l R r
  --> ⊢ quad 47 (Xl l) b ≤ ∫ (r : ℝ) in Set.Ioi 0, rE l R r
  simp only [Gam, mul_add, add_mul, mul_sub, sum_add_distrib, sum_sub_distrib, neg_mul, sum_neg_distrib, mul_sum, sum_mul, sum_comm (s := range NN) (t := range 47)] at M S
  simp only [mul_comm, mul_left_comm, mul_assoc] at M S
  linarith
lemma oneb (c : Space) {u : Space → ℝ} (hu : Test u) : L1 oneX (fun p q => (∫ x, orb c p x*u x) * ∫ x, orb c q x*u x) ≤ ∫ x, st 0 ‖x-c‖*(gradSq u x/2) + vT ‖x-c‖*u x^2 := by
  refine le_trans ?_ (sum_radialEnergy_le c 7 hu (fun r _ => st0 0 r) (w_loc (st_slow 0 measurable_id).weight) (w_loc vT_w) (st_m 0) (by unfold vT vA; fun_prop) fun R _ => ?_)
  --> ⊢ … ≤ ∑ l ∈ range 7, ∑ m ∈ Icc (-↑l) ↑l, radialEnergy (st 0) vT l (partialWave c l m u)
  · rw [sum_lm, L1_eq hB]; refine sum_le_sum fun a ha => le_trans (le_of_eq ?_) (radial hB hG hO (yl_lt a) (test_partialWave hu _ _ _))
    --> a : ℕ;  ha : a ∈ range 49
    --> ⊢ (∑ s ∈ range 47, ∑ t ∈ range 47, oneX s t * if yl a = sl s ∧ yl a = sl t then (∫ (x : Space), orb c ⟨s, a⟩ x * u x) * ∫ (x : Space), orb c ⟨t, a⟩ x * u x else 0) = quad 47 (Xl (yl a)) fun s => amp (yl a) s * ∫ (r : ℝ) in Set.Ioi 0, gs (yl a + 1) (sal s) r * r * partialWave c (yl a) (yz a) u r
    rw [mem_range] at ha
    --> ha : a < 49
    have e (s) : ∫ x, orb c ⟨s,a⟩ x*u x = snr s*∫ r in Set.Ioi 0, gs (yl a+1) (sal s) r*r*partialWave c (yl a) (yz a) u r := by
      have I := hu.integrable_mul (f := fun x => pg a (sal s) (x-c)) (by have := (Y_temp a).continuous; unfold pg; /-> this : Continuous (Y a)  ⊢ Continuous fun x => Y a (x - c) * rexp (-sal s * ‖x - c‖ ^ 2) -/ fun_prop)
      --> I : Integrable (fun x => pg a (sal s) (x - c) * u x) volume
      simp only [orb, mul_assoc, integral_const_mul, pg_th ha] at I ⊢
      --> I : Integrable (fun x => timesHarmonic (gs (yl a) (sal s)) (yl a) (yz a) (x - c) * u x) volume
      --> ⊢ snr s * ∫ (a_1 : Space), timesHarmonic (gs (yl a) (sal s)) (yl a) (yz a) (a_1 - c) * u a_1 = snr s * ∫ (r : ℝ) in Set.Ioi 0, gs (yl a + 1) (sal s) r * (r * partialWave c (yl a) (yz a) u r)
      rw [integral_timesHarmonic_mul c I]; congr 2; ext r; unfold gs; /-> r : ℝ  ⊢ r ^ 2 * (r ^ yl a * rexp (-sal s * r ^ 2) * partialWave c (yl a) (yz a) u r) = r ^ (yl a + 1) * rexp (-sal s * r ^ 2) * … -/ ring
    refine rs_congr fun s _ => rs_congr fun t _ => ?_
    --> s : ℕ;  x✝¹ : s < 47;  t : ℕ;  x✝ : t < 47
    --> ⊢ (oneX s t * …) = (fun s => …) s * Xl (yl a) s t * (fun s => amp (yl a) s * ∫ (r : ℝ) in Set.Ioi 0, gs (yl a + 1) (sal s) r * r * partialWave c (yl a) (yz a) u r) t
    simp only [e, Xl, amp, ite_and]; split_ifs <;> ring
  --> R : ℝ → ℝ;  x✝ : Test R  ⊢ 0 ≤ radialEnergy (st 0) vT 7 R
  · refine setIntegral_nonneg measurableSet_Ioi fun r hr => ?_
    --> r : ℝ;  hr : r ∈ Set.Ioi 0
    --> ⊢ 0 ≤ st 0 r * ((r ^ 2 * deriv R r ^ 2 + ↑7 * (↑7 + 1) * R r ^ 2) / 2) + r ^ 2 * vT r * R r ^ 2
    change 0 ≤ rE 7 R r; rw [rE_eq _ _ hr]; have := st0 0 r
    --> this : 0 ≤ st 0 r  ⊢ 0 ≤ st 0 r / 2 * (r ^ 2 * deriv R r ^ 2) + vL 7 r * (r * R r) ^ 2
    have : 0 ≤ vL 7 r := by
      have s := ci_spec hG hr
      --> s : mesh (ci r) < r
      rcases (ci_le r).lt_or_eq with h | h
      --> h : ci r < NN
      · obtain ⟨a,-,b⟩ := cq_le hG 7 h ⟨s, not_lt.1 (Nat.findGreatest_is_greatest (P := fun i => mesh i < r) (Nat.lt_succ_self _) h)⟩
        --> a : cq 7 (ci r) r ≤ vL 7 r
        --> b : cP 7 (ci r) 0 + ∑ k ∈ range 3, min 0 (cP 7 (ci r) (k + 1)) ≤ cq 7 (ci r) r
        exact ((hO.2.2.1 _ h).trans b).trans a
      --> h : ci r = NN
      · exact hO.1.1.le.trans (tail_le hO 7 (h ▸ s))
    positivity
end
end

-- Module Lower
def Lower.Facts : Prop :=
  ((∀ «j» : ℕ, «j» < (19 : ℕ) → ((0 : ℝ) ≤ ((Numerics.«fa» «j») + (0.25 : ℝ)))) ∧ ((∀ «j» : ℕ, «j» < (4 : ℕ) → ((0 : ℝ) < (Numerics.«rv» «j»))) ∧ (((Numerics.«pmax» (0 : ℕ)) ≤ (1099510000000 : ℕ)) ∧ ((Numerics.«pmax» (2 : ℕ)) ≤ (1099511627776 : ℕ))))) ∧
  (∀ «i» : ℕ, «i» < … (the rest restates the numerics in Lean)
section
open QM Numerics Finset Real
noncomputable section
lemma FU (hL : Lower.Facts) {r : ℝ} (h : 0 < r) : 1 ≤ UU 0.47 r * ∑ j ∈ range 19, fc j*exp (-fa j*r^2) := by
  have e : ∑ j ∈ range 19, fc j*exp (-fa j*r^2) = exp (0.25*r^2)*∑ j ∈ range 19, fc j*exp (-(fa j+0.25)*r^2) := by
    rw [mul_sum]; scs; rw [mul_left_comm, ← exp_add]; /-> i✝ : ℕ;  a✝ : i✝ ∈ range 19  ⊢ fc i✝ * rexp (-fa i✝ * r ^ 2) = fc i✝ * rexp (0.25 * r ^ 2 + -(fa i✝ + 0.25) * r ^ 2) -/ ring_nf
  rw [e, ← mul_assoc]
  --> ⊢ 1 ≤ UU 0.47 r * rexp (0.25 * r ^ 2) * ∑ j ∈ range 19, fc j * rexp (-(fa j + 0.25) * r ^ 2)
  have key {a b A B : ℝ} (h : 1 ≤ a*b) (a0 : 0 ≤ a) (p : a ≤ A) (q : b ≤ B) : 1 ≤ A*B := h.trans (mul_le_mul p q (by by_contra! k; nlinarith) (a0.trans p))
  rcases le_total r 13 with l | l
  --> l : r ≤ 13
  · obtain ⟨i, hi, m1, m2⟩ := exists_mesh_cell (m := 1000000) (x := r) fg (by norm_num) (by norm_num [fg, h.le, l])
    --> i : ℕ;  hi : i < 1000000;  m1 : fg i ≤ r;  m2 : r ≤ fg (i + 1)
    have g0 : 0 ≤ fg i := by unfold fg; /-> ⊢ 0 ≤ 13 * (↑i / 1000000) ^ 2 -/ positivity
    have R0 := h.trans_le m2
    --> R0 : 0 < fg (i + 1)
    have := hL.2.1 i hi
    --> this : 1 ≤ nU 0.47 (fg (i + 1)) * rexp (0.25 * fg i ^ 2) * fB (fg i) (fg (i + 1))
    rw [nU, ← softCoulomb_eq_erf _ R0.ne', ← UU] at this
    --> this : 1 ≤ UU 0.47 (fg (i + 1)) * rexp (0.25 * fg i ^ 2) * fB (fg i) (fg (i + 1))
    refine key this (mul_nonneg (UU0 _ R0) (exp_nonneg _)) (mul_le_mul (UU_anti _ h m2) (by gcongr) (exp_nonneg _) (UU0 _ h)) ?_
    --> ⊢ fB (fg i) (fg (i + 1)) ≤ ∑ j ∈ range 19, fc j * rexp (-(fa j + 0.25) * r ^ 2)
    exact Minorant.le (f := fun r => ∑ j ∈ range 19, fc j*exp (-(fa j+0.25)*r^2)) (n := 2) (m := 1) (g := fun k => fg (i+k)) (.sum fun j hj => minorant_gaussian (fc j) (hL.1.1 j hj)) (fun k hk => by
      --> k : ℕ;  hk : k < 1
      --> ⊢ fB (fg i) (fg (i + 1)) ≤ ∑ j ∈ range 19, qm_below_gaussian (fc j) (fa j + 0.25) 2 (fg (i + k)) (fg (i + (k + 1))) 0 + ∑ k_1 ∈ range 2, min 0 (∑ j ∈ range 19, qm_below_gaussian (fc j) (fa j + 0.25) 2 (fg (i + k)) (fg (i + (k + 1))) (k_1 + 1))
      obtain rfl : k = 0 := by omega
      --> ⊢ fB (fg i) (fg (i + 1)) ≤ ∑ j ∈ range 19, qm_below_gaussian (fc j) (fa j + 0.25) 2 (fg (i + 0)) (fg (i + (0 + 1))) 0 + ∑ k ∈ range 2, min 0 (∑ j ∈ range 19, qm_below_gaussian (fc j) (fa j + 0.25) 2 (fg (i + 0)) (fg (i + (0 + 1))) (k + 1))
      exact le_rfl) one_pos g0 h m1 (.inr m2)
  --> l : 13 ≤ r
  · refine key hL.2.2.1.1 (by positivity) ?_ ?_
    --> ⊢ 2 / √π * 3e-2 ≤ UU 0.47 r * rexp (0.25 * r ^ 2)
    · have a := soft_sub 0.47 0.5 r
      --> a : softCoulomb 0.5 r - softCoulomb 0.47 r = 2 / √π * ∫ (t : ℝ) in 0.47..0.5, rexp (-t ^ 2 * r ^ 2)
      have b : ∫ t in (0.47:ℝ)..0.5, exp (-(0.25*r^2)) ≤ ∫ t in (0.47:ℝ)..0.5, exp (-t^2*r^2) := intervalIntegral.integral_mono_on (by norm_num) (by simp) (Continuous.intervalIntegrable (by fun_prop) _ _) fun t m => by
        --> t : ℝ;  m : t ∈ Set.Icc 0.47 0.5  ⊢ rexp (-(0.25 * r ^ 2)) ≤ rexp (-t ^ 2 * r ^ 2)
        rw [neg_mul]; gcongr; /-> ⊢ t ^ 2 ≤ 0.25 -/ nlinarith [m.1,m.2]
      rw [intervalIntegral.integral_const, exp_neg, smul_eq_mul] at b
      --> b : (0.5 - 0.47) * (rexp (0.25 * r ^ 2))⁻¹ ≤ ∫ (t : ℝ) in 0.47..0.5, rexp (-t ^ 2 * r ^ 2)
      rw [← div_le_iff₀ (exp_pos _), UU]
      --> ⊢ 2 / √π * 3e-2 / rexp (0.25 * r ^ 2) ≤ 1 / r - softCoulomb 0.47 r
      linear_combination mul_le_mul_of_nonneg_left b (by positivity : 0 ≤ 2/√π) - a + softCoulomb_le 0.5 h
    --> ⊢ fc 0 + ∑ j ∈ range 18, min 0 (fc (j + 1)) * rexp (-(fa (j + 1) + 0.25) * 169) ≤ …
    · rw [sum_range_succ' _ 18, add_comm]; refine add_le_add (sum_le_sum fun j hj => ?_) (by simp [hL.2.2.1.2])
      --> j : ℕ;  hj : j ∈ range 18
      --> ⊢ min 0 (fc (j + 1)) * rexp (-(fa (j + 1) + 0.25) * 169) ≤ fc (j + 1) * rexp (-(fa (j + 1) + 0.25) * r ^ 2)
      have : 0 ≤ fa (j+1)+0.25 := hL.1.1 (j+1) (by simp at hj; /-> hj : j < 18  ⊢ j + 1 < 19 -/ omega)
      exact (mul_le_mul_of_nonpos_left (exp_le_exp.2 (by nlinarith [show 169 ≤ r^2 by nlinarith])) (min_le_left _ _)).trans (mul_le_mul_of_nonneg_right (min_le_right _ _) (exp_nonneg _))
def WA (c x y : Space) := st 2 ‖(2⁻¹:ℝ) • (x+y)-c‖ * UU 0.47 ‖x-y‖
lemma WA_w {N} (c) (i j : Fin N) : Weight fun x : Config N => WA c (x i) (x j) := by
  unfold WA UU; /-> ⊢ Weight fun x => st 2 ‖2⁻¹ • (x i + x j) - c‖ * (1 / ‖x i - x j‖ - softCoulomb 0.47 ‖x i - x j‖) -/ refine Weight.slow_mul ?_ (st_slow _ ?_) <;> fun_prop
lemma pair_lift (hB : Base.Facts) (hT : Tens.Facts) (hZ : Baz.Facts) (hG : Grid.Facts) (hL : Lower.Facts) (c) {N up} {ψ : Config N → ℝ} (hψ : Test ψ) (hP : Pauli up ψ) :
   pr ZP (g2 c (Fock.embed up ψ)) ≤ 2*∑ i, ∑ j ∈ Iio i, ∫ x, WA c (x i) (x j)*ψ x^2 := by
  have R {p} (h : p ∈ OO) := (orb_t hB c h).rapid
  --> R : ∀ {p : Ob}, p ∈ OO → Rapid (orb c p)
  have K (σ τ) := lift_pairs (I := OO ×ˢ OO) (M := fun a b => lf ZP a.1 a.2 b.1 b.2) (f := fun a => orb c a.1) (g := fun a => orb c a.2) σ τ hP hψ (WA_w c 0 1)
    (fun a ha => ⟨R (mem_product.1 ha).1, R (mem_product.1 ha).2⟩) fun u hu _ => by
      --> σ τ : ℕ;  u : (Fin 2 → Space) → ℝ;  hu : Test u;  x✝ : σ = τ → Pauli 2 u
      --> ⊢ ∑ a ∈ OO ×ˢ OO, ∑ b ∈ OO ×ˢ OO, lf ZP a.1 a.2 b.1 b.2 * ((∫ (y : Fin 2 → Space), orb c a.1 (y 0) * orb c a.2 (y 1) * u y) * ∫ (y : Fin 2 → Space), orb c b.1 (y 0) * orb c b.2 (y 1) * u y) ≤ ∫ (y : Config 2), WA c (y 0) (y 1) * u y ^ 2
      simp only [sum_product]; refine baz hB hT hZ c (WA_w c 0 1) hu ?_
      --> ⊢ ∀ᵐ (z : Config 2), 0 ≤ WA c (z 0) (z 1) ∧ 1 ≤ WA c (z 0) (z 1) * FK (z 0 - c, z 1 - c)
      filter_upwards [ae_distinct] with z hz
      --> z : Config 2;  hz : ∀ (i j : Fin 2), i ≠ j → z i ≠ z j
      have r0 : 0 < ‖z 0-z 1‖ := norm_sub_pos_iff.2 (hz 0 1 (by decide))
      refine ⟨mul_nonneg (st0 _ _) (UU0 _ r0), ?_⟩
      --> ⊢ 1 ≤ WA c (z 0) (z 1) * FK (z 0 - c, z 1 - c)
      have e : ‖z 0-c+(z 1-c)‖ = 2*‖(2⁻¹:ℝ) • (z 0+z 1)-c‖ := by rw [← norm_smul_of_nonneg zero_le_two]; congr 1; /-> ⊢ z 0 - c + (z 1 - c) = 2 • (2⁻¹ • (z 0 + z 1) - c) -/ module
      have w (r : ℝ) (h : 0 ≤ r) : 1 ≤ st 2 r*(1+0.00004*exp (1.2*r^2)) := by
        have := pf0 2 (ci r); have := mesh0 hG (ci_le r)
        --> this✝ : 0 ≤ pf 2 (ci r);  this : 0 ≤ mesh (ci r)
        have : mesh (ci r) ≤ r := by
          by_cases k : ci r = 0
          --> k : ci r = 0
          · rwa [k, hG.1.1]
          --> k : ¬ci r = 0
          · exact (Nat.findGreatest_of_ne_zero (P := fun i => mesh i < r) rfl k).le
        refine (hL.2.2.2.1 _ (Nat.lt_succ_of_le (ci_le r))).trans ?_; unfold st; /-> ⊢ pf 2 (ci r) * (1 + 4e-5 * rexp (1.2 * mesh (ci r) ^ 2)) ≤ pf 2 (ci r) * (1 + 4e-5 * rexp (1.2 * r ^ 2)) -/ gcongr
      refine (one_le_mul_of_one_le_of_one_le (w _ (norm_nonneg ((2⁻¹:ℝ) • (z 0+z 1)-c))) (FU hL r0)).trans_eq ?_
      --> ⊢ st 2 ‖2⁻¹ • (z 0 + z 1) - c‖ * (1 + 4e-5 * rexp (1.2 * ‖2⁻¹ • (z 0 + z 1) - c‖ ^ 2)) * (UU 0.47 ‖z 0 - z 1‖ * ∑ j ∈ range 19, fc j * rexp (-fa j * ‖z 0 - z 1‖ ^ 2)) = …
      simp only [WA, FK, kern, e, sub_sub_sub_cancel_right, mul_sum]; sc j hj
      --> j : ℕ;  hj : j ∈ range 19
      --> ⊢ … * (UU 0.47 ‖z 0 - z 1‖ * (fc j * rexp (-fa j * ‖z 0 - z 1‖ ^ 2))) = ∑ i ∈ range 2, st 2 ‖2⁻¹ • (z 0 + z 1) - c‖ * UU 0.47 ‖z 0 - z 1‖ * (fc j * wc i * rexp (-fa j * ‖z 0 - z 1‖ ^ 2 + wb i * (2 * ‖2⁻¹ • (z 0 + z 1) - c‖) ^ 2))
      simp only [sum_range_succ, sum_range_zero, wb, wc, if_true, one_ne_zero, if_false, zero_mul, add_zero, exp_add, exp_zero, show ∀ x : ℝ, 0.3*(2*x)^2 = 1.2*x^2 by intro x; ring]; /-> ⊢ … = 0 + … * (fc j * 1 * (rexp (-fa j * ‖z 0 - z 1‖ ^ 2) * 1)) + st 2 ‖2⁻¹ • (z 0 + z 1) - c‖ * UU 0.47 ‖z 0 - z 1‖ * (fc j * 4e-5 * (rexp (-fa j * ‖z 0 - z 1‖ ^ 2) * rexp (1.2 * ‖2⁻¹ • (z 0 + z 1) - c‖ ^ 2))) -/ ring
  --> K : ∀ (σ τ : ℕ), ∑ a ∈ OO ×ˢ OO, ∑ b ∈ OO ×ˢ OO, lf ZP a.1 a.2 b.1 b.2 * spinRdm₂ up ψ σ τ (orb c a.1) (orb c a.2) (orb c b.1) (orb c b.2) ≤ ∑ i with spin up i = σ, ∑ j with spin up j = τ ∧ j ≠ i, ∫ (x : Config N), WA c (![x i, x j] 0) (![x i, x j] 1) * ψ x ^ 2
  have S := sum_pairs_by_spin up fun i j => ∫ x, WA c (x i) (x j)*ψ x^2
  --> S : ∑ i, ∑ j < i, ((∫ (x : Config N), WA c (x i) (x j) * ψ x ^ 2) + ∫ (x : Config N), WA c (x j) (x i) * ψ x ^ 2) = ∑ s ∈ range 2, ∑ t ∈ range 2, ∑ i with spin up i = s, ∑ j with spin up j = t ∧ j ≠ i, ∫ (x : Config N), WA c (x i) (x j) * ψ x ^ 2
  refine le_trans (le_of_eq ?_) ((sum_le_sum fun σ _ => sum_le_sum fun τ _ => K σ τ).trans (S.symm.le.trans_eq ?_))
  --> ⊢ pr ZP (g2 c (Fock.embed up ψ)) = ∑ i ∈ range 2, ∑ i_1 ∈ range 2, ∑ a ∈ OO ×ˢ OO, ∑ b ∈ OO ×ˢ OO, lf ZP a.1 a.2 b.1 b.2 * spinRdm₂ up ψ i i_1 (orb c a.1) (orb c a.2) (orb c b.1) (orb c b.2)
  · rw [sc22]; simp only [sum_product, pr, ← mul_sum, g2]; sc p hp; sc q hq; sc r hr; sc s hs
    --> p : Ob;  hp : p ∈ OO;  q : Ob;  hq : q ∈ OO;  r : Ob;  hr : r ∈ OO;  s : Ob;  hs : s ∈ OO
    --> ⊢ lf ZP p q r s * ∑ σ ∈ range 2, ∑ τ ∈ range 2, inner ℝ ((Fock.destroy τ (orb c q)) ((Fock.destroy σ (orb c p)) (Fock.embed up ψ))) ((Fock.destroy τ (orb c s)) ((Fock.destroy σ (orb c r)) (Fock.embed up ψ))) = lf ZP p q r s * ∑ x ∈ range 2, ∑ x_1 ∈ range 2, spinRdm₂ up ψ x x_1 (orb c p) (orb c q) (orb c r) (orb c s)
    simp only [Fock.inner_destroy₂ _ _ hP hψ.rapid (R hp) (R hq) (R hr) (R hs)]
  --> ⊢ ∑ i, ∑ j < i, ((∫ (x : Config N), WA c (x i) (x j) * ψ x ^ 2) + ∫ (x : Config N), WA c (x j) (x i) * ψ x ^ 2) = …
  · simp only [mul_sum]; sc i _h; sc j _h; rw [two_mul]; congr 2; ext x; /-> i : Fin N;  _h✝ : i ∈ univ;  j : Fin N;  _h : j ∈ Iio i;  x : Config N  ⊢ WA c (x j) (x i) * ψ x ^ 2 = WA c (x i) (x j) * ψ x ^ 2 -/ rw [WA, WA, add_comm, norm_sub_rev (x j)]
def vv1 (x : Space) := pmax 1/1099511627776 + ∑ a ∈ range 13, vA ‖x-cen a‖
@[fun_prop] lemma vA_w (c : Space) : Weight fun x : Space => vA ‖x-c‖ := by unfold vA; /-> ⊢ Weight fun x => -10 / ‖x - c‖ + ∑ j ∈ range 4, rq j * softCoulomb (rmu j) ‖x - c‖ -/ fun_prop
@[fun_prop] lemma vv1_w : Weight vv1 := (Weight.const _).add (.sum _ fun _ _ => vA_w _)
lemma one_all (hB : Base.Facts) (hG : Grid.Facts) (hO : One.Facts) (hL : Lower.Facts) {u : Space → ℝ} (hu : Test u) :
   ∑ a ∈ range 13, L1 oneX (fun p q => (∫ x, orb (cen a) p x*u x) * ∫ x, orb (cen a) q x*u x) ≤ form₁ vv1 u u := by
  refine (sum_le_sum fun a _ => oneb hB hG hO (cen a) hu).trans ?_
  --> ⊢ ∑ i ∈ range 13, ∫ (x : Space), st 0 ‖x - cen i‖ * (gradSq u x / 2) + vT ‖x - cen i‖ * u x ^ 2 ≤ form₁ vv1 u u
  have L := (HI.rs 13 fun a _ => HI.of (μ := volume) (f := fun x => st 0 ‖x-cen a‖*(gradSq u x/2) + vT ‖x-cen a‖*u x^2) (by unfold vT vA; fun_prop)).le
    ((((HI.of (f := gradSq u) (by fun_prop)).mul 0.4999993).add (HI.of (f := fun x => vv1 x*u x^2) (by fun_prop))).add ((HI.rs 13 fun a _ => HI.of (f := fun x => 1/‖x-cen a‖^2*u x^2) (by fun_prop)).mul 1e-8)) (.of_forall fun x => by
      --> x : Space
      --> ⊢ ∑ i ∈ range 13, (st 0 ‖x - cen i‖ * (gradSq u x / 2) + vT ‖x - cen i‖ * u x ^ 2) ≤ 0.4999993 * gradSq u x + vv1 x * u x ^ 2 + 1e-8 * ∑ i ∈ range 13, 1 / ‖x - cen i‖ ^ 2 * u x ^ 2
      have g : 0 ≤ gradSq u x := by unfold gradSq; /-> ⊢ 0 ≤ ∑ k, pd (unit k) u x ^ 2 -/ positivity
      have p : (pmax 0:ℝ) ≤ 1099510000000 := by exact_mod_cast hL.1.2.2.1
      simp only [vT, vv1, sum_add_distrib, ← sum_mul, div_eq_mul_one_div (1e-8:ℝ), ← mul_sum]
      --> ⊢ (∑ i ∈ range 13, st 0 ‖x - cen i‖) * (gradSq u x / 2) + (∑ x_1 ∈ range 13, st 1 ‖x - cen x_1‖ + 1e-8 * ∑ i ∈ range 13, 1 / ‖x - cen i‖ ^ 2 + ∑ x_1 ∈ range 13, vA ‖x - cen x_1‖) * u x ^ 2 ≤ 0.4999993 * gradSq u x + (↑(pmax 1) / 1099511627776 + ∑ x_1 ∈ range 13, vA ‖x - cen x_1‖) * u x ^ 2 + 1e-8 * ((∑ i ∈ range 13, 1 / ‖x - cen i‖ ^ 2) * u x ^ 2)
      linarith [mul_le_mul_of_nonneg_right (grid hG (k := 0) (by simp) x) g, mul_le_mul_of_nonneg_right p g, mul_le_mul_of_nonneg_right (grid hG (k := 1) (by simp) x) (sq_nonneg (u x))])
  --> L : ∑ i ∈ range 13, ∫ (x : Space), st 0 ‖x - cen i‖ * (gradSq u x / 2) + vT ‖x - cen i‖ * u x ^ 2 ≤ 0.4999993 * ∫ (x : Space), gradSq u x ∂volume + ∫ (x : Space), vv1 x * u x ^ 2 ∂volume + 1e-8 * ∑ i ∈ range 13, ∫ (x : Space), 1 / ‖x - cen i‖ ^ 2 * u x ^ 2 ∂volume
  have H := sum_le_sum fun a (_ : a ∈ range 13) => hardy hu (cen a)
  --> H : ∑ i ∈ range 13, ∫ (x : Space), 1 / ‖x - cen i‖ ^ 2 * u x ^ 2 ≤ ∑ i ∈ range 13, 4 * ∫ (x : Space), gradSq u x
  have g : 0 ≤ ∫ x, gradSq u x := by unfold gradSq; /-> ⊢ 0 ≤ ∫ (x : Space), ∑ k, pd (unit k) u x ^ 2 -/ positivity
  rw [sum_const, card_range, nsmul_eq_mul] at H; push_cast at H
  --> H : ∑ i ∈ range 13, ∫ (x : Space), 1 / ‖x - cen i‖ ^ 2 * u x ^ 2 ≤ 13 * (4 * ∫ (x : Space), gradSq u x)
  rw [form₁_self vv1_w hu.trial]; /-> ⊢ … ≤ (∫ (x : Space), gradSq u x) / 2 + ∫ (x : Space), vv1 x * u x ^ 2 -/ linarith
lemma pot_le (hG : Grid.Facts) (hL : Lower.Facts) {x : Config 130} (hx : ∀ i j, i ≠ j → x i ≠ x j) :
   ∑ i, vv1 (x i) + ∑ a ∈ range 13, ∑ i, ∑ j ∈ Iio i, WA (cen a) (x i) (x j) + (eref - 130*(pmax 1/1099511627776)) ≤ (molecule 130 65 nuclei).potential x := by
  have O := onsager_clouds x (w := fun _ => elw) (fun _ => by norm_num [elw]) (range 13 ×ˢ range 4) (fun a => rq a.2) (fun a => cen a.1) (v := fun a => rv a.2) (fun a ha => hL.1.2.1 _ (mem_range.1 (mem_product.1 ha).2))
  --> O : ∑ i, (∑ a ∈ range 13 ×ˢ range 4, rq a.2 * softCoulomb (1 / √(elw + rv a.2)) ‖x i - cen a.1‖ - 1 / √(2 * π * elw)) - (∑ a ∈ range 13 ×ˢ range 4, ∑ b ∈ range 13 ×ˢ range 4, rq a.2 * softCoulomb (1 / √(rv a.2 + rv b.2)) ‖cen a.1 - cen b.1‖ * rq b.2) / 2 ≤ ∑ i, ∑ j < i, softCoulomb (1 / √(elw + elw)) ‖x i - x j‖
  have e : 1/√(elw+elw) = 0.47 := by rw [show elw+elw = (1/0.47)^2 by norm_num [elw], sqrt_sq] <;> norm_num
  have W : ∑ a ∈ range 13, ∑ i, ∑ j ∈ Iio i, WA (cen a) (x i) (x j) ≤ ∑ i, ∑ j ∈ Iio i, UU 0.47 ‖x i-x j‖ := by
    rw [sum_comm]; refine sum_le_sum fun i _ => ?_; rw [sum_comm]; refine sum_le_sum fun j hj => ?_
    --> i : Fin 130;  x✝ : i ∈ univ;  j : Fin 130;  hj : j ∈ Iio i
    --> ⊢ ∑ x_1 ∈ range 13, WA (cen x_1) (x i) (x j) ≤ UU 0.47 ‖x i - x j‖
    simp only [WA, ← sum_mul]; /-> ⊢ (∑ i_1 ∈ range 13, st 2 ‖2⁻¹ • (x i + x j) - cen i_1‖) * UU 0.47 ‖x i - x j‖ ≤ UU 0.47 ‖x i - x j‖ -/ exact mul_le_of_le_one_left (UU0 _ (norm_sub_pos_iff.2 (hx i j (mem_Iio.1 hj).ne'))) ((grid hG (by simp) _).trans (div_le_one_of_le₀ (by exact_mod_cast hL.1.2.2.2) (by norm_num)))
  rw [pot_eq]
  --> ⊢ … ≤ ∑ i, ∑ j < i, 1 / ‖x i - x j‖ - ∑ i, ∑ a ∈ range 13, 10 / ‖x i - cen a‖ + ∑ a ∈ range 13, ∑ b ∈ range a, 100 / ‖cen a - cen b‖
  simp only [e, sum_product, UU, sum_sub_distrib, vv1, vA, rmu, sum_add_distrib, neg_div, sum_neg_distrib, sum_const, card_univ, Fintype.card_fin, nsmul_eq_mul, eref, nsoft, ← softCoulomb_eq_boys, cdist, ← cen_d] at O W ⊢
  --> O : ∑ x_1, ∑ x_2 ∈ range 13, ∑ x_3 ∈ range 4, rq x_3 * softCoulomb (1 / √(elw + rv x_3)) ‖x x_1 - cen x_2‖ - ↑130 * (1 / √(2 * π * elw)) - (∑ x ∈ range 13, ∑ x_1 ∈ range 4, ∑ x_2 ∈ range 13, ∑ x_3 ∈ range 4, rq x_1 * softCoulomb (1 / √(rv x_1 + rv x_3)) ‖cen x - cen x_2‖ * rq x_3) / 2 ≤ ∑ x_1, ∑ x_2 < x_1, softCoulomb 0.47 ‖x x_1 - x x_2‖
  --> W : … ≤ ∑ x_1, ∑ x_2 < x_1, 1 / ‖x x_1 - x x_2‖ - ∑ x_1, ∑ x_2 < x_1, softCoulomb 0.47 ‖x x_1 - x x_2‖
  --> ⊢ (long)
  push_cast at O ⊢; /-> O : … - 130 * (1 / √(2 * π * elw)) - … ≤ …  ⊢ (long) -/ linarith
lemma lower (hB : Base.Facts) (hT : Tens.Facts) (hS : Sos.Facts) (hZ : Baz.Facts) (hG : Grid.Facts) (hO : One.Facts) (hL : Lower.Facts) : elow ≤ quantity := by
  rw [quantity, (regular_molecule ..).le_groundEnergy_iff_states]
  --> ⊢ ∀ (ψ : (Fin 130 → Space) → ℝ), (molecule 130 65 nuclei).IsState ψ → elow ≤ (molecule 130 65 nuclei).energy ψ
  rintro ψ ⟨h1,h2,hP,n⟩
  --> ψ : (Fin 130 → Space) → ℝ;  h1 : ContDiff ℝ (↑⊤) ψ;  h2 : HasCompactSupport ψ
  --> hP : (molecule 130 65 nuclei).Allowed ψ;  n : ∫ (x : Fin 130 → Space), ψ x ^ 2 = 1
  have hψ : Test ψ := ⟨h1,h2⟩
  change Pauli 65 ψ at hP
  have R (c) {p} (h : p ∈ OO) := (orb_t hB c h).rapid
  --> R : ∀ (c : Space) {p : Ob}, p ∈ OO → Rapid (orb c p)
  have S := sum_le_sum fun a (_ : a ∈ range 13) => sos hB hT hS (cen a) (Fock.embed 65 ψ) (by rw [Fock.inner_embed hP hψ.rapid hψ.rapid, ← n]; /-> a : ℕ;  x✝ : a ∈ range 13  ⊢ ∫ (x : Config 130), ψ x * ψ x = ∫ (x : Fin 130 → Space), ψ x ^ 2 -/ simp only [sq])
  --> S : ∑ i ∈ range 13, eatom ≤ ∑ i ∈ range 13, (L1 oneX (g1 (cen i) (Fock.embed 65 ψ)) + pr ZP (g2 (cen i) (Fock.embed 65 ψ)) / 2)
  have P := sum_le_sum fun a (_ : a ∈ range 13) => pair_lift hB hT hZ hG hL (cen a) hψ hP
  --> P : ∑ i ∈ range 13, pr ZP (g2 (cen i) (Fock.embed 65 ψ)) ≤ ∑ i ∈ range 13, 2 * ∑ i_1, ∑ j < i_1, ∫ (x : Config 130), WA (cen i) (x i_1) (x j) * ψ x ^ 2
  have O (i : Fin 130) := lift₁ (t := range 13 ×ˢ OO) (e := 0) (f := fun a => orb (cen a.1) a.2) (M := fun a b => -if a.1 = b.1 then (if a.2.2 = b.2.2 then oneX a.2.1 b.2.1 else 0) else 0) hψ i vv1_w (fun a ha => (R _ (mem_product.1 ha).2).weight)
  have bl (K : Ob → Ob → ℝ) (G : ℕ × Ob → ℕ × Ob → ℝ) : ∑ a ∈ range 13 ×ˢ OO, ∑ b ∈ range 13 ×ˢ OO, (-if a.1 = b.1 then K a.2 b.2 else 0)*G a b = -∑ a ∈ range 13, ∑ p ∈ OO, ∑ q ∈ OO, K p q*G (a,p) (a,q) := by
    simp [sum_product]; /-> ⊢ (∑ x ∈ range 13, if x < 13 then ∑ x_1 ∈ OO, ∑ x_2 ∈ OO, K x_1 x_2 * G (x, x_1) (x, x_2) else 0) = … -/ exact rs_congr fun _ h => if_pos h
  simp only [bl fun p q => if p.2 = q.2 then oneX p.1 q.1 else 0, zero_mul, ← sub_eq_add_neg, sub_nonneg] at O
  have O' : ∑ a ∈ range 13, L1 oneX (g1 (cen a) (Fock.embed 65 ψ)) ≤ _ := le_trans (le_of_eq (by
    --> ⊢ ∑ a ∈ range 13, L1 oneX (g1 (cen a) (Fock.embed 65 ψ)) = ∑ i, ∑ x ∈ range 13, ∑ x_1 ∈ OO, ∑ x_2 ∈ OO, (if x_1.snd = x_2.snd then oneX x_1.fst x_2.fst else 0) * rdm₁ ψ i (orb (cen x) x_1) (orb (cen x) x_2)
    symm; rw [sum_comm]; sc a _h; rw [sum_comm, L1]; sc p hp; rw [sum_comm]; sc q hq
    --> a : ℕ;  _h : a ∈ range 13;  p : Ob;  hp : p ∈ OO;  q : Ob;  hq : q ∈ OO
    --> ⊢ ∑ x, (if p.snd = q.snd then oneX p.fst q.fst else 0) * rdm₁ ψ x (orb (cen a) p) (orb (cen a) q) = (if p.snd = q.snd then oneX p.fst q.fst else 0) * g1 (cen a) (Fock.embed 65 ψ) p q
    rw [← mul_sum, sum_by_spin 65]; /-> ⊢ … * ∑ s ∈ range 2, ∑ i with spin 65 i = s, rdm₁ ψ i (orb (cen a) p) (orb (cen a) q) = … -/ simp only [g1, Fock.inner_destroy₁ _ hP hψ.rapid (R _ hp) (R _ hq), spinRdm₁]))
    (sum_le_sum fun i (_ : i ∈ univ) => O i fun u hu => one_all hB hG hO hL hu)
  --> O' : ∑ a ∈ range 13, L1 oneX (g1 (cen a) (Fock.embed 65 ψ)) ≤ ∑ i, ((∫ (x : Config 130), gradSqOf i ψ x) / 2 + ∫ (x : Config 130), vv1 (x i) * ψ x ^ 2)
  have r2 : Rapid fun x => ψ x^2 := by fun_prop
  have I {V : Config 130 → ℝ} (h : Weight V) := HI.of (h.mul_rapid r2).integrable
  --> I : ∀ {V : Config 130 → ℝ}, Weight V → HI volume (fun x => V x * ψ x ^ 2) (∫ (x : Config 130), V x * ψ x ^ 2)
  have V := (((HI.sum univ fun i _ => I (vv1_w.comp (.apply i))).add (HI.rs 13 fun a _ => HI.sum univ fun i _ => HI.sum (Iio i) fun j _ => I (WA_w (cen a) i j))).add ((HI.mk r2.integrable n).mul (eref - 130*(pmax 1/1099511627776)))).le (I (regular_molecule 130 65 nuclei).weight) (by
    --> ⊢ ∀ᵐ (x : Config 130), ∑ i, vv1 (x i) * ψ x ^ 2 + ∑ i ∈ range 13, ∑ i_1, ∑ i_2 < i_1, WA (cen i) (x i_1) (x i_2) * ψ x ^ 2 + (eref - 130 * (↑(pmax 1) / 1099511627776)) * ψ x ^ 2 ≤ (molecule 130 65 nuclei).potential x * ψ x ^ 2
    filter_upwards [ae_distinct] with x hx
    --> x : Config 130;  hx : ∀ (i j : Fin 130), i ≠ j → x i ≠ x j
    simp only [← sum_mul, ← add_mul]; /-> ⊢ (∑ i, vv1 (x i) + ∑ i ∈ range 13, ∑ i_1, ∑ i_2 < i_1, WA (cen i) (x i_1) (x i_2) + …) * ψ x ^ 2 ≤ … -/ exact mul_le_mul_of_nonneg_right (pot_le hG hL hx) (sq_nonneg _))
  --> V : ((∑ i, ∫ (x : Config 130), vv1 (x i) * ψ x ^ 2) + ∑ i ∈ range 13, ∑ i_1, ∑ i_2 < i_1, ∫ (x : Config 130), WA (cen i) (x i_1) (x i_2) * ψ x ^ 2) + (eref - 130 * (↑(pmax 1) / 1099511627776)) * 1 ≤ ∫ (x : Config 130), (molecule 130 65 nuclei).potential x * ψ x ^ 2
  rw [energy_eq (regular_molecule ..).weight hψ.trial, elow]
  --> ⊢ 13 * eatom - 130 * (↑(pmax 1) / 1099511627776) + eref ≤ ∑ i, (∫ (x : Config 130), gradSqOf i ψ x) / (2 * (molecule 130 65 nuclei).mass i) + ∫ (x : Fin 130 → Space), (molecule 130 65 nuclei).potential x * ψ x ^ 2
  simp only [show ∀ i, (molecule 130 65 nuclei).mass i = 1 from fun _ => rfl, mul_one, sum_add_distrib, ← sum_div, ← mul_sum, sum_const, card_range, nsmul_eq_mul] at S P O' ⊢
  --> S : ↑13 * eatom ≤ ∑ x ∈ range 13, L1 oneX (g1 (cen x) (Fock.embed 65 ψ)) + (∑ i ∈ range 13, …) / 2
  --> P : … ≤ 2 * ∑ i ∈ range 13, …
  --> O' : … ≤ (∑ i, ∫ (x : Config 130), gradSqOf i ψ x) / 2 + ∑ x, ∫ (x_1 : Config 130), vv1 (x_1 x) * ψ x_1 ^ 2
  --> ⊢ … ≤ (∑ i, ∫ (x : Config 130), gradSqOf i ψ x) / 2 + …
  push_cast at S; /-> S : 13 * eatom ≤ … -/ linarith
end
end

-- Module Rot
section
open QM Finset Real
noncomputable section
abbrev RG := unitary (Space →L[ℝ] Space)
instance : ContinuousStar (Space →L[ℝ] Space) := ⟨(ContinuousLinearMap.adjoint (𝕜 := ℝ) (E := Space) (F := Space)).continuous⟩
instance : CompactSpace RG := isCompact_iff_compactSpace.1 (Metric.isCompact_of_isClosed_isBounded (isClosed_unitary) (isBounded_iff_forall_norm_le.2 ⟨1, fun _ h => (CStarRing.norm_of_mem_unitary h).le⟩))
instance : BorelSpace RG := Subtype.borelSpace _
instance : SecondCountableTopology RG := TopologicalSpace.Subtype.secondCountableTopology _
def μG : Measure RG := Measure.haarMeasure ⊤
instance : μG.IsMulLeftInvariant := by unfold μG; infer_instance
instance : IsProbabilityMeasure μG := ⟨Measure.haarMeasure_self⟩
def ro (g : RG) : Space ≃ₗᵢ[ℝ] Space := (Unitary.linearIsometryEquiv g).symm
lemma ro_mul (g h x) : ro (g*h) x = ro h (ro g x) := by simp only [ro, map_mul]; /-> ⊢ (Unitary.linearIsometryEquiv g * Unitary.linearIsometryEquiv h).symm x = (Unitary.linearIsometryEquiv h).symm ((Unitary.linearIsometryEquiv g).symm x) -/ rfl
@[fun_prop] lemma ro_c {X : Type} [TopologicalSpace X] {g : X → RG} {x : X → Space} (a : Continuous g) (b : Continuous x) : Continuous fun t => ro (g t) (x t) :=
  (continuous_subtype_val.comp a.inv).clm_apply b
attribute [irreducible] ro
def iv (x : Space) : ℝ := 1 / max ‖x‖ 1e-5
@[fun_prop] lemma iv_c : Continuous iv := by unfold iv; /-> ⊢ Continuous fun x => 1 / max ‖x‖ 1e-5 -/ fun_prop (disch := intro _; /-> x✝ : Space  ⊢ max ‖x✝‖ 1e-5 ≠ 0 -/ positivity)
lemma iv_b (x) : ‖iv x‖ ≤ 1e5 := by
  rw [iv, norm_of_nonneg (by positivity), div_le_iff₀ (by positivity)]; /-> ⊢ 1 ≤ 1e5 * max ‖x‖ 1e-5 -/ linarith [le_max_right ‖x‖ 1e-5]
lemma iv_eq {x : Space} (h : 1e-5 ≤ ‖x‖) : iv x = 1/‖x‖ := by rw [iv, max_eq_left h]
lemma iv_s (x y) : iv (x-y) = iv (y-x) := by rw [iv, iv, norm_sub_rev]
attribute [irreducible] iv
lemma cint {X : Type} [TopologicalSpace X] [CompactSpace X] [MeasurableSpace X] [OpensMeasurableSpace X] {μ : Measure X} [IsFiniteMeasure μ] {f : X → ℝ} (h : Continuous f) : Integrable f μ :=
  h.integrable_of_hasCompactSupport (.of_compactSpace _)
lemma avg1 {y c : Space} (h : ‖y‖+1e-5 < ‖c‖) : ∫ g, iv (ro g y-c) ∂μG = 1/‖c‖ := by
  let k (y : Space) := ∫ g, iv (ro g y-c) ∂μG
  have kc : Continuous k := continuous_of_dominated (bound := fun _ => 1e5) (fun _ => Continuous.aestronglyMeasurable (by fun_prop)) (fun _ => .of_forall fun _ => iv_b _) (by simp) (.of_forall fun _ => by fun_prop)
  have kr (y : Space) : k (‖y‖ • unit 0) = k y := by
    obtain ⟨Q, hQ⟩ : ∃ Q : Space ≃ₗᵢ[ℝ] Space, Q y = ‖y‖ • unit 0 := ⟨_, Submodule.reflection_sub (by simp [norm_smul, unit])⟩
    refine Eq.trans ?_ (integral_mul_left_eq_self _ (Unitary.linearIsometryEquiv.symm Q.symm))
    --> ⊢ k (‖y‖ • unit 0) = ∫ (x : ↥(unitary (Space →L[ℝ] Space))), iv ((ro (Unitary.linearIsometryEquiv.symm Q.symm * x)) y - c) ∂μG
    simp only [ro_mul, k, ← hQ]; /-> ⊢ ∫ (g : ↥RG), iv ((ro g) (Q y) - c) ∂μG = ∫ (x : ↥(unitary (Space →L[ℝ] Space))), iv ((ro x) ((ro (Unitary.linearIsometryEquiv.symm Q.symm)) y) - c) ∂μG -/ simp [ro]
  let ρ (r : ℝ) := (k (r • unit 0)-1/‖c‖)*max 0 (‖c‖-1e-5-r)
  have ρc : Continuous ρ := by fun_prop
  have ρ0 (r) : ρ r = 0 ∨ r+1e-5 < ‖c‖ := or_iff_not_imp_right.2 fun h => mul_eq_zero_of_right _ (max_eq_left (by linarith))
  have I {f : Space → ℝ} (h : Continuous f) : Integrable fun y => ρ ‖y‖*f y := Continuous.integrable_of_hasCompactSupport (by fun_prop) (.intro (isCompact_closedBall 0 ‖c‖) fun x hx => by
    --> f : Space → ℝ;  h : Continuous f;  x : Space;  hx : x ∉ Metric.closedBall 0 ‖c‖  ⊢ ρ ‖x‖ * f x = 0
    rw [(ρ0 _).resolve_right (by simp at hx; linarith), zero_mul])
  have I1 : Integrable fun y : Space => ρ ‖y‖ := by simpa using I (continuous_const (y := 1))
  have A (g) : ∫ y, ρ ‖y‖*iv (ro g y-c) = (∫ y : Space, ρ ‖y‖)/‖c‖ := by
    have e (y : Space) : ρ ‖y‖*iv (ro g y-c) = ρ ‖y-0‖/‖y-(ro g).symm c‖ := by
      rcases ρ0 ‖y‖ with h | h; /-> h : ρ ‖y‖ = 0 -/ simp [h]
      --> h : ‖y‖ + 1e-5 < ‖c‖
      rw [iv_eq (by rw [norm_sub_rev]; linarith [norm_sub_norm_le c (ro g y), (ro g).norm_map y]), ← (ro g).norm_map (y-(ro g).symm c)]; /-> ⊢ ρ ‖y‖ * (1 / ‖(ro g) y - c‖) = ρ ‖y - 0‖ / ‖(ro g) (y - (ro g).symm c)‖ -/ simp [div_eq_mul_inv]
    have J := I (f := fun y => iv (ro g y-c)) (by fun_prop)
    --> J : Integrable (fun y => ρ ‖y‖ * iv ((ro g) y - c)) volume
    simp only [e] at J ⊢
    --> J : Integrable (fun y => ρ ‖y - 0‖ / ‖y - (ro g).symm c‖) volume
    --> ⊢ ∫ (y : Space), ρ ‖y - 0‖ / ‖y - (ro g).symm c‖ = (∫ (y : Space), ρ ‖y‖) / ‖c‖
    rw [newton_shells ρc.measurable _ _ J, integral_radius_solidAngle I1, ← integral_div]
    --> ⊢ ∫ (r : ℝ) in Set.Ioi 0, 4 * π * r ^ 2 * ρ r / max r ‖(ro g).symm c - 0‖ = ∫ (a : ℝ) in Set.Ioi 0, (a ^ 2 * ∫ (ω : Space), ρ ‖a • ω‖ ∂solidAngle) / ‖c‖
    refine setIntegral_congr_fun measurableSet_Ioi fun r (hr : 0 < r) => ?_
    --> r : ℝ;  hr : 0 < r
    --> ⊢ 4 * π * r ^ 2 * ρ r / max r ‖(ro g).symm c - 0‖ = (r ^ 2 * ∫ (ω : Space), ρ ‖r • ω‖ ∂solidAngle) / ‖c‖
    rw [solidAngle_congr (g := fun _ => ρ r) (fun ω h => by simp [norm_smul, h, abs_of_pos hr]), integral_solidAngle continuous_const]
    --> ⊢ … = (r ^ 2 * ∫ (θ : ℝ) in 0..π, ∫ (φ : ℝ) in -π..π, sin θ * ρ r) / ‖c‖
    rcases ρ0 r with h | h; /-> h : ρ r = 0 -/ simp [h]
    --> h : r + 1e-5 < ‖c‖
    simp [max_eq_right (show r ≤ ‖c‖ by linarith)]; /-> ⊢ 4 * π * r ^ 2 * ρ r / ‖c‖ = r ^ 2 * ((1 + 1) * ((π + π) * ρ r)) / ‖c‖ -/ ring
  have B := integral_integral_swap (μ := μG) (ν := volume) (f := fun g (y : Space) => ρ ‖y‖*iv (ro g y-c))
    ((I1.comp_snd μG).mul_bdd (Continuous.aestronglyMeasurable (by fun_prop)) (.of_forall fun _ => iv_b _))
  --> B : ∫ (x : ↥RG), ∫ (y : Space), ρ ‖y‖ * iv ((ro x) y - c) ∂μG = ∫ (y : Space), ∫ (x : ↥RG), ρ ‖y‖ * iv ((ro x) y - c) ∂μG
  simp only [A, integral_const_mul, integral_const, probReal_univ, one_smul] at B
  --> B : (∫ (y : Space), ρ ‖y‖) / ‖c‖ = ∫ (y : Space), ρ ‖y‖ * ∫ (a : ↥RG), iv ((ro a) y - c) ∂μG
  have Z := ((HI.of (I kc)).sub ((HI.of I1).mul (1/‖c‖))).cv (g := fun y => (k y-1/‖c‖)^2*max 0 (‖c‖-1e-5-‖y‖)) (w := 0) (fun y => by simp only [ρ, kr]; ring) (by linear_combination B)
  --> Z : HI volume (fun y => (k y - 1 / ‖c‖) ^ 2 * max 0 (‖c‖ - 1e-5 - ‖y‖)) 0
  by_contra ne
  --> ne : ¬∫ (g : ↥RG), iv ((ro g) y - c) ∂μG = 1 / ‖c‖  ⊢ False
  exact (integral_pos_of_integrable_nonneg_nonzero (x := y) (by fun_prop) Z.i (fun _ => by dsimp; positivity) (mul_ne_zero (pow_ne_zero _ (sub_ne_zero.2 ne)) (lt_max_of_lt_right (by linarith)).ne')).ne' Z.e
abbrev μP : Measure (Fin 13 → RG) := Measure.pi fun _ => μG
lemma avg2 {A B : Fin 13} (n : A ≠ B) {y z c d : Space} (hy : ‖y‖ ≤ 2.95) (hz : ‖z‖ ≤ 2.95) (h : 5.90005 ≤ ‖c-d‖) :
   HI μP (fun g => iv (ro (g A) y+c-(ro (g B) z+d))) (1/‖c-d‖) := by
  have m : MeasurePreserving (fun g : Fin 13 → RG => (g B, g A)) μP (μG.prod μG) := ⟨by fun_prop, by
    --> ⊢ Measure.map (fun g => (g B, g A)) μP = μG.prod μG
    have := (ProbabilityTheory.iIndepFun_pi (μ := fun _ : Fin 13 => μG) (X := fun _ x => x) fun _ => aemeasurable_id).indepFun n.symm
    --> this : ProbabilityTheory.IndepFun (fun ω => ω B) (fun ω => ω A) (Measure.pi fun x => μG)
    rw [(ProbabilityTheory.indepFun_iff_map_prod_eq_prod_map_map (measurable_pi_apply _).aemeasurable (measurable_pi_apply _).aemeasurable).1 this]
    --> ⊢ (Measure.map (fun f => f B) (Measure.pi fun x => μG)).prod (Measure.map (fun f => f A) (Measure.pi fun x => μG)) = μG.prod μG
    exact congrArg₂ _ (measurePreserving_eval (fun _ : Fin 13 => μG) B).map_eq (measurePreserving_eval (fun _ : Fin 13 => μG) A).map_eq⟩
  have I : Integrable (fun g : RG×RG => iv (ro g.2 y+c-(ro g.1 z+d))) (μG.prod μG) := cint (by fun_prop)
  suffices e : ∫ g : RG×RG, iv (ro g.2 y+c-(ro g.1 z+d)) ∂μG.prod μG = 1/‖c-d‖ by have := (HI.mk I e).comp m; /-> e : ∫ (g : ↥RG × ↥RG), iv ((ro g.2) y + c - ((ro g.1) z + d)) ∂μG.prod μG = 1 / ‖c - d‖;  this : HI μP (fun x => iv ((ro (x B, x A).2) y + c - ((ro (x B, x A).1) z + d))) (1 / ‖c - d‖) -/ exact this
  rw [integral_prod _ I, ← avg1 (y := z) (by linarith)]; refine integral_congr_ae (.of_forall fun g => ?_); dsimp only
  --> g : ↥RG  ⊢ ∫ (y_1 : ↥RG), iv ((ro y_1) y + c - ((ro g) z + d)) ∂μG = iv ((ro g) z - (c - d))
  have : 2.95005 ≤ ‖ro g z-(c-d)‖ := by rw [norm_sub_rev]; /-> ⊢ 2.95005 ≤ ‖c - d - (ro g) z‖ -/ linarith [norm_sub_norm_le (c-d) (ro g z), (ro g).norm_map z]
  rw [iv_eq (x := ro g z-(c-d)) (by linarith), ← avg1 (y := y) (by linarith)]; refine integral_congr_ae (.of_forall fun k => congrArg iv ?_); /-> k : ↥RG  ⊢ (ro k) y + c - ((ro g) z + d) = (ro k) y - ((ro g) z - (c - d)) -/ abel
end
end

-- Module Glue
section
open QM Numerics Finset Real
noncomputable section
instance sfC : SigmaFinite (volume : Measure (Config 10)) := inferInstance
instance : SigmaFinite (volume : Measure (Fin 13 → Config 10)) := Measure.pi.sigmaFinite _
lemma mp_curry : MeasurePreserving (fun (x : Fin 13 → Config 10) (p : Fin 13×Fin 10) => x p.1 p.2) := by
  refine ⟨by fun_prop, (Measure.pi_eq fun s hs => ?_).symm⟩
  --> s : Fin 13 × Fin 10 → Set Space;  hs : ∀ (i : Fin 13 × Fin 10), MeasurableSet (s i)
  --> ⊢ (Measure.map (fun x p => x p.1 p.2) volume) (Set.univ.pi s) = ∏ i, volume (s i)
  rw [Measure.map_apply (by fun_prop) (.univ_pi hs), show (fun (x : Fin 13 → Config 10) (p : Fin 13×Fin 10) => x p.1 p.2) ⁻¹' Set.univ.pi s = Set.univ.pi fun A => Set.univ.pi fun i => s (A,i) by ext; /-> x✝ : Fin 13 → Config 10  ⊢ x✝ ∈ (fun x p => x p.1 p.2) ⁻¹' Set.univ.pi s ↔ x✝ ∈ Set.univ.pi fun A => Set.univ.pi fun i => s (A, i) -/ simp]
  --> ⊢ volume (Set.univ.pi fun A => Set.univ.pi fun i => s (A, i)) = ∏ i, volume (s i)
  simp only [volume_pi_pi, Fintype.prod_prod_type]
lemma ex_lab : ∃ e : Fin 13×Fin 10 ≃ Fin 130, ∀ p, (e p).val < 65 ↔ p.2.val < 5 :=
  ⟨.ofBijective (fun p => .ofNat 130 (13*p.2.val+p.1.val)) ((Fintype.bijective_iff_injective_and_card _).2 ⟨fun p q h => by
    --> ⊢ p = q
    simp only [Fin.ext_iff, Fin.val_ofNat] at h; ext <;> omega, by simp⟩), fun p => by simp only [Equiv.ofBijective_apply, Fin.val_ofNat]; /-> ⊢ (13 * ↑p.2 + ↑p.1) % 130 < 65 ↔ ↑p.2 < 5 -/ omega⟩
lemma sgn_lab {N : ℕ} {L : Type} (l : Fin N → L) {f : Config N → ℝ} (h : ∀ i j, i ≠ j → l i = l j → ∀ x, f (x ∘ Equiv.swap i j) = -f x) (σ : Equiv.Perm (Fin N)) (k : ∀ i, l (σ i) = l i) (x) : f (x ∘ σ) = (σ.sign:ℤ)*f x := by
  induction hn : σ.support.card using Nat.strong_induction_on generalizing σ x with | _ n ih =>
  --> n : ℕ
  --> ih : ∀ m < n, ∀ (σ : Equiv.Perm (Fin N)), (∀ (i : Fin N), l (σ i) = l i) → ∀ (x : Fin N → Space), #σ.support = m → f (x ∘ ⇑σ) = ↑↑(Equiv.Perm.sign σ) * f x
  --> hn : #σ.support = n
  by_cases e : ∀ i, σ i = i
  --> e : ∀ (i : Fin N), σ i = i
  · simp [show σ = 1 from Equiv.ext e]
  --> e : ¬∀ (i : Fin N), σ i = i
  obtain ⟨i, hi⟩ := not_forall.1 e
  --> i : Fin N;  hi : ¬σ i = i
  have := ih _ (hn ▸ Equiv.Perm.card_support_swap_mul hi) (Equiv.swap i (σ i)*σ) (fun j => by rw [Equiv.Perm.mul_apply, Equiv.swap_apply_def]; grind) (x ∘ Equiv.swap i (σ i)) rfl
  --> this : f ((x ∘ ⇑(Equiv.swap i (σ i))) ∘ ⇑(Equiv.swap i (σ i) * σ)) = ↑↑(Equiv.Perm.sign (Equiv.swap i (σ i) * σ)) * f (x ∘ ⇑(Equiv.swap i (σ i)))
  rw [h _ _ (Ne.symm hi) (k i).symm] at this
  --> this : f ((x ∘ ⇑(Equiv.swap i (σ i))) ∘ ⇑(Equiv.swap i (σ i) * σ)) = ↑↑(Equiv.Perm.sign (Equiv.swap i (σ i) * σ)) * -f x
  simpa [Function.comp_def, Ne.symm hi] using this
set_option maxHeartbeats 200000 in
lemma anti_lt {N up : ℕ} (nu) {L : Type} (l : Fin N → L) (c : L → Space) (hc : ∀ A B, A ≠ B → 5.90005 ≤ ‖c A-c B‖) {f : Config N → ℝ} (hf : Trial f)
   (h : ∀ i j, i ≠ j → (i.val < up ↔ j.val < up) → l i = l j → ∀ x, f (x ∘ Equiv.swap i j) = -f x) (s : ∀ x i, 2.95 < ‖x i-c (l i)‖ → f x = 0) {E : ℝ}
   (hE : (molecule N up nu).energy f < E*∫ x, f x^2) : (molecule N up nu).groundEnergy < E := by
  have R := regular_molecule N up nu
  --> R : Regular (molecule N up nu)
  refine R.groundEnergy_lt ((smoothable_pauli up).admits (trial_antisym up hf) (pauli_antisym up f)) ?_
  --> ⊢ (molecule N up nu).energy (antisym up f) < E * ∫ (x : Config N), antisym up f x ^ 2
  have P0 (n) : 0 < qm_perms n up ∧ ∀ i, qm_perm n up 0 i = i := by
    induction n with
    --> ⊢ 0 < qm_perms 0 up ∧ ∀ (i : ℕ), qm_perm 0 up 0 i = i
    | zero => exact ⟨by simp [Antisymmetry.perms_zero], fun i => by rw [qm_perm]; /-> i : ℕ  ⊢ (if 0 = 0 then i else qm_swap (0 - 1) (0 - 1 - 0 % qm_choices 0 up) (qm_perm (0 - 1) up (0 / qm_choices 0 up) i)) = i -/ simp⟩
    --> ih : 0 < qm_perms n up ∧ ∀ (i : ℕ), qm_perm n up 0 i = i
    --> ⊢ 0 < qm_perms (n + 1) up ∧ ∀ (i : ℕ), qm_perm (n + 1) up 0 i = i
    | succ n ih => exact ⟨by rw [Antisymmetry.perms_succ]; exact Nat.mul_pos (Antisymmetry.choices_pos _ _) ih.1, fun i => by rw [qm_perm]; simp [ih.2, qm_swap]; /-> i : ℕ  ⊢ (if i = n then n else if i = n then n else i) = i -/ grind⟩
  simp only [← form_self, sq] at hE ⊢
  --> hE : form (molecule N up nu) f f < E * ∫ (x : Config N), f x * f x
  --> ⊢ form (molecule N up nu) (antisym up f) (antisym up f) < E * ∫ (x : Config N), antisym up f x * antisym up f x
  rw [form_antisym R.weight (fun _ _ => rfl) (fun _ _ => molecule_potential_comp ..) hf hf, integral_antisym hf.memLp hf.memLp, mul_left_comm]
  --> ⊢ (↑(qm_perms N up) * ∑ p ∈ range (qm_perms N up), qm_perm_sign N up p * form (molecule N up nu) f fun x => f (x ∘ ⇑(Equiv.symm (spinPerm N up p)))) < ↑(qm_perms N up) * (E * ∑ p ∈ range (qm_perms N up), qm_perm_sign N up p * ∫ (x : Config N), f x * f (x ∘ ⇑(Equiv.symm (spinPerm N up p))))
  refine mul_lt_mul_of_pos_left ?_ (by exact_mod_cast (P0 N).1)
  --> ⊢ (∑ p ∈ range (qm_perms N up), …) < E * …
  have A (p) (k : ∀ i, l ((spinPerm N up p).symm i) = l i) : qm_perm_sign N up p*form (molecule N up nu) f (fun x => f (x ∘ (spinPerm N up p).symm)) < E*(qm_perm_sign N up p*∫ x, f x*f (x ∘ (spinPerm N up p).symm)) := by
    obtain ⟨a,-,b,-⟩ := Antisymmetry.perm_spec (N := N) up le_rfl p
    --> a : Antisymmetry.Keeps up N (Antisymmetry.perm N up N p)
    --> b : qm_perm_sign N up p = ↑↑(Equiv.Perm.sign (Antisymmetry.perm N up N p))
    rw [← spinPerm] at a b
    --> a : Antisymmetry.Keeps up N (spinPerm N up p)
    --> b : qm_perm_sign N up p = ↑↑(Equiv.Perm.sign (spinPerm N up p))
    have := sgn_lab (fun i => (i.val < up, l i)) (fun i j n e => h i j n (congrArg Prod.fst e).to_iff (congrArg Prod.snd e)) (spinPerm N up p).symm (fun i => Prod.ext (by simpa using (a ((spinPerm N up p).symm i)).1.symm) (k i))
    --> this : ∀ (x : Fin N → Space), f (x ∘ ⇑(Equiv.symm (spinPerm N up p))) = ↑↑(Equiv.Perm.sign (Equiv.symm (spinPerm N up p))) * f x
    simp only [this, b, Equiv.Perm.sign_symm]
    --> ⊢ (↑↑(Equiv.Perm.sign (spinPerm N up p)) * form (molecule N up nu) f fun x => ↑↑(Equiv.Perm.sign (spinPerm N up p)) * f x) < E * (↑↑(Equiv.Perm.sign (spinPerm N up p)) * ∫ (x : Config N), f x * (↑↑(Equiv.Perm.sign (spinPerm N up p)) * f x))
    rcases Int.units_eq_one_or (spinPerm N up p).sign with e | e <;> rw [e]
    --> e : Equiv.Perm.sign (spinPerm N up p) = 1
    --> ⊢ (↑↑1 * form (molecule N up nu) f fun x => ↑↑1 * f x) < E * (↑↑1 * ∫ (x : Config N), f x * (↑↑1 * f x))
    · simpa using hE
    --> e : Equiv.Perm.sign (spinPerm N up p) = -1
    --> ⊢ (↑↑(-1) * form (molecule N up nu) f fun x => ↑↑(-1) * f x) < E * (↑↑(-1) * ∫ (x : Config N), f x * (↑↑(-1) * f x))
    · simpa [form, pd, neg_div, ← neg_add, -neg_add_rev, integral_neg] using hE
  rw [mul_sum]; refine sum_lt_sum (fun p _ => ?_) ⟨0, mem_range.2 (P0 N).1, A 0 fun i => congrArg l ((Equiv.symm_apply_eq _).2 (Fin.ext (by rw [spinPerm_val, (P0 N).2])))⟩
  --> p : ℕ;  x✝ : p ∈ range (qm_perms N up)  ⊢ (qm_perm_sign N up p * …) ≤ E * (qm_perm_sign N up p * …)
  by_cases k : ∀ i, l ((spinPerm N up p).symm i) = l i; /-> k : ∀ (i : Fin N), l ((Equiv.symm (spinPerm N up p)) i) = l i -/ exact (A p k).le
  --> k : ¬∀ (i : Fin N), l ((Equiv.symm (spinPerm N up p)) i) = l i
  obtain ⟨i, hi⟩ := not_forall.1 k
  --> i : Fin N;  hi : ¬l ((Equiv.symm (spinPerm N up p)) i) = l i
  generalize (spinPerm N up p).symm = σ at *
  --> σ : Fin N ≃ Fin N;  k : ¬∀ (i : Fin N), l (σ i) = l i;  hi : ¬l (σ i) = l i
  --> ⊢ (qm_perm_sign N up p * form (molecule N up nu) f fun x => f (x ∘ ⇑σ)) ≤ E * (qm_perm_sign N up p * ∫ (x : Config N), f x * f (x ∘ ⇑σ))
  have Z {g : Config N → ℝ} {x : Config N} {j : Fin N} {d : Space} (s : ∀ x : Config N, 2.95 < ‖x j-d‖ → g x = 0) (h : 2.95 < ‖x j-d‖) : g x = 0 ∧ ∀ v, pd v g x = 0 := ⟨s x h, fun v => by
    --> g : Config N → ℝ;  x : Config N;  j : Fin N;  d : Space
    --> s : ∀ (x : Config N), 2.95 < ‖x j - d‖ → g x = 0;  h : 2.95 < ‖x j - d‖;  v : Config N
    --> ⊢ pd v g x = 0
    have : g =ᶠ[nhds x] fun _ => 0 := by
      have C : Continuous fun x : Config N => ‖x j-d‖ := by fun_prop
      filter_upwards [(C.tendsto x).eventually_const_lt h] with y hy using s y hy
    --> this : g =ᶠ[nhds x] fun x => 0
    simp [pd, this.fderiv_eq]⟩
  have D (x : Config N) := (show 2.95 < ‖x (σ i)-c (l (σ i))‖ ∨ 2.95 < ‖x (σ i)-c (l i)‖ by
    by_contra! H; have := dist_triangle_left (c (l (σ i))) (c (l i)) (x (σ i)); simp only [dist_eq_norm] at this; linarith [hc _ _ hi]).imp (Z (g := f) (x := x) (j := σ i) (d := c (l (σ i))) fun x => s x (σ i)) (Z (g := fun x => f (x ∘ σ)) (x := x) (j := σ i) (d := c (l i)) fun x => s (x ∘ σ) i)
  --> D : ∀ (x : Config N), (f x = 0 ∧ ∀ (v : Config N), pd v f x = 0) ∨ f (x ∘ ⇑σ) = 0 ∧ ∀ (v : Config N), pd v (fun x => f (x ∘ ⇑σ)) x = 0
  rw [form, integral_eq_zero_of_ae (.of_forall fun x => ?_), integral_eq_zero_of_ae (.of_forall fun x => ?_)]; /-> ⊢ qm_perm_sign N up p * 0 ≤ E * (qm_perm_sign N up p * 0) -/ simp
  --> x : Config N  ⊢ f x * f (x ∘ ⇑σ) = 0 x
  all_goals rcases D x with ⟨a,b⟩ | ⟨a,b⟩ <;> simp [a,b]
lemma half_sum {N : ℕ} (x : Fin N → Space) : ∑ i, ∑ j ∈ Iio i, 1/‖x i-x j‖ = (∑ i, ∑ j, 1/‖x i-x j‖)/2 := by
  simp only [← filter_gt_eq_Iio, sum_filter]
  --> ⊢ (∑ x_1, ∑ a, if a < x_1 then 1 / ‖x x_1 - x a‖ else 0) = (∑ i, ∑ j, 1 / ‖x i - x j‖) / 2
  rw [eq_div_iff two_ne_zero, mul_two]; nth_rw 2 [sum_comm]; simp only [← sum_add_distrib]; sc i _h; sc j _h
  --> i : Fin N;  _h✝ : i ∈ univ;  j : Fin N;  _h : j ∈ univ
  --> ⊢ ((if j < i then 1 / ‖x i - x j‖ else 0) + if i < j then 1 / ‖x j - x i‖ else 0) = 1 / ‖x i - x j‖
  rcases lt_trichotomy i j with h | h | h <;> [simp [h, h.not_gt, norm_sub_rev]; simp [h]; simp [h, h.not_gt]]
lemma cen_far (A B : Fin 13) (h : A ≠ B) : 5.90005 ≤ ‖cen A-cen B‖ := by
  have : ∀ A B : Fin 13, A ≠ B → 2 ≤ ∑ k ∈ range 3, ((nuc A k:ℤ)-nuc B k)^2 := by decide +kernel
  have := this A B h
  --> this : 2 ≤ ∑ k ∈ range 3, (↑(nuc (↑A) k) - ↑(nuc (↑B) k)) ^ 2
  rw [cen_d]; apply le_sqrt_of_sq_le; simp only [sum_range_succ, sum_range_zero] at this ⊢; rify at this; /-> this : 2 ≤ 0 + (↑(nuc (↑A) 0) - ↑(nuc (↑B) 0)) ^ 2 + (↑(nuc (↑A) 1) - ↑(nuc (↑B) 1)) ^ 2 + (↑(nuc (↑A) 2) - ↑(nuc (↑B) 2)) ^ 2  ⊢ 5.90005 ^ 2 ≤ 0 + ((↑(nuc (↑A) 0) - 1) * 4.172 - (↑(nuc (↑B) 0) - 1) * 4.172) ^ 2 + ((↑(nuc (↑A) 1) - 1) * 4.172 - (↑(nuc (↑B) 1) - 1) * 4.172) ^ 2 + ((↑(nuc (↑A) 2) - 1) * 4.172 - (↑(nuc (↑B) 2) - 1) * 4.172) ^ 2 -/ linarith
def Ne1 := molecule 10 5 [(10,0)]
lemma Ne1_pot (x) : Ne1.potential x = ∑ i, ∑ j ∈ Iio i, 1/‖x i-x j‖ - ∑ i, 10/‖x i‖ := by simp [Ne1, molecule, coulomb, nuclearRepulsion]
lemma Ne1_w : Weight Ne1.potential := (regular_molecule ..).weight
def IP (g : Fin 13 → RG) (A B : Fin 13) (y z : Space) := if A = B then 0 else iv (ro (g A) y+cen A-(ro (g B) z+cen B)) - 1/‖cen A-cen B‖
def IT (g : Fin 13 → RG) (y : Fin 13 → Config 10) := ∑ A, ∑ B, ∑ i, ∑ j, (2⁻¹*IP g A B (y A i) (y B j) - IP g A B (y A i) 0)
lemma pot_split (e : Fin 13×Fin 10 ≃ Fin 130) (g : Fin 13 → RG) {y : Fin 13 → Config 10} (hy : ∀ A i, ‖y A i‖ ≤ 2.95) {x : Config 130} (hx : ∀ A i, x (e (A,i)) = ro (g A) (y A i)+cen A) :
   (molecule 130 65 nuclei).potential x = ∑ A, Ne1.potential (y A) + IT g y := by
  have N : ∑ a ∈ range 13, ∑ b ∈ range a, 100/‖cen a-cen b‖ = 100*∑ A : Fin 13, ∑ B ∈ Iio A, 1/‖cen A-cen B‖ := by
    rw [sum_range, mul_sum]; sc A _h; rw [← Nat.Iio_eq_range, ← Fin.map_valEmbedding_Iio, sum_map, mul_sum]; /-> A : Fin 13;  _h : A ∈ univ  ⊢ ∑ x < A, 100 / ‖cen ↑A - cen (Fin.valEmbedding x)‖ = ∑ i < A, 100 * (1 / ‖cen ↑A - cen ↑i‖) -/ simp [div_eq_mul_inv]
  have K (A B : Fin 13) {y z : Space} (hy : ‖y‖ ≤ 2.95) (hz : ‖z‖ ≤ 2.95) : 1/‖ro (g A) y+cen A-(ro (g B) z+cen B)‖ = (if A = B then 1/‖y-z‖ else 0) + IP g A B y z + 1/‖cen A-cen B‖ := by
    unfold IP; split_ifs with h; /-> h : A = B  ⊢ 1 / ‖(ro (g A)) y + cen ↑A - ((ro (g B)) z + cen ↑B)‖ = 1 / ‖y - z‖ + 0 + 1 / ‖cen ↑A - cen ↑B‖ -/ simp [h, ← map_sub]
    --> h : ¬A = B
    --> ⊢ … = 0 + (iv ((ro (g A)) y + cen ↑A - ((ro (g B)) z + cen ↑B)) - 1 / ‖cen ↑A - cen ↑B‖) + 1 / ‖cen ↑A - cen ↑B‖
    rw [iv_eq]; /-> ⊢ … = 0 + (1 / ‖(ro (g A)) y + cen ↑A - ((ro (g B)) z + cen ↑B)‖ - 1 / ‖cen ↑A - cen ↑B‖) + 1 / ‖cen ↑A - cen ↑B‖ -/ ring
    --> ⊢ 1e-5 ≤ ‖(ro (g A)) y + cen ↑A - ((ro (g B)) z + cen ↑B)‖
    have := dist_triangle4 (cen A) (ro (g A) y+cen A) (ro (g B) z+cen B) (cen B)
    --> this : dist (cen ↑A) (cen ↑B) ≤ dist (cen ↑A) ((ro (g A)) y + cen ↑A) + dist ((ro (g A)) y + cen ↑A) ((ro (g B)) z + cen ↑B) + dist ((ro (g B)) z + cen ↑B) (cen ↑B)
    simp [dist_eq_norm] at this; /-> this : ‖cen ↑A - cen ↑B‖ ≤ ‖y‖ + ‖(ro (g A)) y + cen ↑A - ((ro (g B)) z + cen ↑B)‖ + ‖z‖ -/ linarith [cen_far A B h]
  have K0 (A B i) := K A B (hy A i) (z := 0) (by norm_num)
  --> K0 : ∀ (A B : Fin 13) (i : Fin 10), 1 / ‖(ro (g A)) (y A i) + cen ↑A - ((ro (g B)) 0 + cen ↑B)‖ = (if A = B then 1 / ‖y A i - 0‖ else 0) + IP g A B (y A i) 0 + 1 / ‖cen ↑A - cen ↑B‖
  simp only [map_zero, zero_add, sub_zero] at K0
  --> K0 : ∀ (A B : Fin 13) (i : Fin 10), 1 / ‖(ro (g A)) (y A i) + cen ↑A - cen ↑B‖ = (if A = B then 1 / ‖y A i‖ else 0) + IP g A B (y A i) 0 + 1 / ‖cen ↑A - cen ↑B‖
  rw [pot_eq, N, half_sum, half_sum fun A : Fin 13 => cen A]
  --> ⊢ (∑ i, ∑ j, 1 / ‖x i - x j‖) / 2 - ∑ i, ∑ a ∈ range 13, 10 / ‖x i - cen a‖ + 100 * ((∑ i, ∑ j, 1 / ‖cen ↑i - cen ↑j‖) / 2) = ∑ A, Ne1.potential (y A) + IT g y
  simp only [Ne1_pot, half_sum, ← e.sum_comp, Fintype.sum_prod_type, hx, sum_range, div_eq_mul_one_div (10:ℝ), K0, K _ _ (hy _ _) (hy _ _), IT]
  --> ⊢ (∑ x, ∑ x_1, ∑ x_2, ∑ x_3, ((if x = x_2 then 1 / ‖y x x_1 - y x_2 x_3‖ else 0) + IP g x x_2 (y x x_1) (y x_2 x_3) + 1 / ‖cen ↑x - cen ↑x_2‖)) / 2 - ∑ x, ∑ x_1, ∑ x_2, 10 * ((if x = x_2 then 1 / ‖y x x_1‖ else 0) + IP g x x_2 (y x x_1) 0 + 1 / ‖cen ↑x - cen ↑x_2‖) + … = ∑ x, ((∑ i, ∑ j, 1 / ‖y x i - y x j‖) / 2 - ∑ x_1, 10 * (1 / ‖y x x_1‖)) + ∑ A, ∑ B, ∑ i, ∑ j, (2⁻¹ * IP g A B (y A i) (y B j) - IP g A B (y A i) 0)
  simp only [sum_comm (s := (univ : Finset (Fin 10))) (t := (univ : Finset (Fin 13)))]
  --> ⊢ (∑ x, ∑ y_1, ∑ x_1, ∑ x_2, ((if x = y_1 then 1 / ‖y x x_1 - y y_1 x_2‖ else 0) + IP g x y_1 (y x x_1) (y y_1 x_2) + 1 / ‖cen ↑x - cen ↑y_1‖)) / 2 - ∑ x, ∑ y_1, ∑ x_1, 10 * ((if x = y_1 then 1 / ‖y x x_1‖ else 0) + IP g x y_1 (y x x_1) 0 + 1 / ‖cen ↑x - cen ↑y_1‖) + … = …
  simp only [sum_add_distrib, sum_sub_distrib, ← mul_sum, ← sum_div (a := (2:ℝ)), sum_ite_irrel, sum_const_zero, sum_ite_eq, mem_univ, if_true]
  simp only [sum_const, card_univ, Fintype.card_fin, nsmul_eq_mul, ← mul_sum]; push_cast; ring
lemma good_rot {P : (Fin 13 → Config 10) → ℝ} (hP : Integrable P) (s : ∀ y, P y = 0 ∨ ∀ A i, ‖y A i‖ ≤ 2.95) : ∃ g v, v ≤ 0 ∧ HI volume (fun y => P y*IT g y) v := by
  have C : Continuous fun p : (Fin 13 → RG)×(Fin 13 → Config 10) => IT p.1 p.2 := by
    refine continuous_finsetSum _ fun A _ => continuous_finsetSum _ fun B _ => ?_
    --> A : Fin 13;  x✝¹ : A ∈ univ;  B : Fin 13;  x✝ : B ∈ univ
    --> ⊢ Continuous fun p => ∑ i, ∑ j, (2⁻¹ * IP p.1 A B (p.2 A i) (p.2 B j) - IP p.1 A B (p.2 A i) 0)
    unfold IP; /-> ⊢ Continuous fun p => ∑ i, ∑ j, ((2⁻¹ * if A = B then 0 else iv ((ro (p.1 A)) (p.2 A i) + cen ↑A - ((ro (p.1 B)) (p.2 B j) + cen ↑B)) - 1 / ‖cen ↑A - cen ↑B‖) - if A = B then 0 else iv ((ro (p.1 A)) (p.2 A i) + cen ↑A - ((ro (p.1 B)) 0 + cen ↑B)) - 1 / ‖cen ↑A - cen ↑B‖) -/ split_ifs <;> fun_prop
  obtain ⟨K, hK⟩ := (isCompact_univ.prod (isCompact_closedBall 0 2.95)).exists_bound_of_continuousOn C.continuousOn
  --> K : ℝ;  hK : ∀ x ∈ Set.univ ×ˢ Metric.closedBall 0 2.95, ‖IT x.1 x.2‖ ≤ K
  have B (g y) : ‖P y*IT g y‖ ≤ ‖P y‖*K := by
    rcases s y with h | h; /-> h : P y = 0 -/ simp [h]
    --> h : ∀ (A : Fin 13) (i : Fin 10), ‖y A i‖ ≤ 2.95
    rw [norm_mul]; /-> ⊢ ‖P y‖ * ‖IT g y‖ ≤ ‖P y‖ * K -/ exact mul_le_mul_of_nonneg_left (hK (g,y) ⟨trivial, mem_closedBall_zero_iff.2 ((pi_norm_le_iff_of_nonempty _).2 fun A => (pi_norm_le_iff_of_nonempty _).2 (h A))⟩) (norm_nonneg _)
  have I : Integrable (Function.uncurry fun g y => P y*IT g y) (μP.prod volume) := ((hP.comp_snd μP).norm.mul_const K).mono' ((hP.comp_snd μP).1.mul C.aestronglyMeasurable) (.of_forall fun p => B p.1 p.2)
  obtain ⟨g, hg⟩ := exists_le_integral I.integral_prod_left
  --> g : Fin 13 → ↥RG
  --> hg : ∫ (y : Fin 13 → Config 10), Function.uncurry (fun g y => P y * IT g y) (g, y) ≤ ∫ (a : Fin 13 → ↥RG), ∫ (y : Fin 13 → Config 10), Function.uncurry (fun g y => P y * IT g y) (a, y) ∂μP
  refine ⟨g, _, hg.trans_eq ((integral_integral_swap I).trans (integral_eq_zero_of_ae (.of_forall fun y => ?_))), .of ((hP.norm.mul_const K).mono' (hP.1.mul (C.comp (Continuous.prodMk_right g)).aestronglyMeasurable) (.of_forall (B g)))⟩
  --> y : Fin 13 → Config 10  ⊢ (fun y => ∫ (x : Fin 13 → ↥RG), P y * IT x y ∂μP) y = 0 y
  rcases s y with h | h; simp [h]
  --> h : ∀ (A : Fin 13) (i : Fin 10), ‖y A i‖ ≤ 2.95
  have Z (A B) {y z : Space} (hy : ‖y‖ ≤ 2.95) (hz : ‖z‖ ≤ 2.95) : HI μP (fun g => IP g A B y z) 0 := by
    unfold IP; split_ifs with n; /-> n : A = B  ⊢ HI μP (fun g => 0) 0 -/ exact ⟨integrable_const _, by simp⟩
    --> n : ¬A = B
    --> ⊢ HI μP (fun g => iv ((ro (g A)) y + cen ↑A - ((ro (g B)) z + cen ↑B)) - 1 / ‖cen ↑A - cen ↑B‖) 0
    exact ((avg2 n hy hz (cen_far A B n)).sub (.of (integrable_const _))).cv (fun _ => rfl) (by simp)
  exact ((HI.sum univ fun A _ => HI.sum univ fun B _ => HI.sum univ fun i _ => HI.sum univ fun j _ => ((Z A B (h A i) (h B j)).mul 2⁻¹).sub (Z A B (h A i) (z := 0) (by norm_num))).mul (P y)).e.trans (by simp)
set_option maxHeartbeats 1000000 in
lemma glue {φ : Config 10 → ℝ} (hφ : Trial φ) (hP : Pauli 5 φ) (s : ∀ x i, 2.95 < ‖x i‖ → φ x = 0) {E : ℝ} (hE : Ne1.energy φ < E*∫ x, φ x^2) (n0 : 0 < ∫ x, φ x^2) : quantity < 13*E := by
  obtain ⟨e, he⟩ := ex_lab
  --> e : Fin 13 × Fin 10 ≃ Fin 130;  he : ∀ (p : Fin 13 × Fin 10), ↑(e p) < 65 ↔ ↑p.2 < 5
  have N := HI.of (μ := volume) (f := fun x => φ x^2) (by fun_prop)
  --> N : HI volume (fun x => φ x ^ 2) (∫ (x : Config 10), φ x ^ 2)
  have NP : HI volume _ _ := HI.pi fun _ : Fin 13 => N
  --> NP : HI volume (fun x => ∏ i, φ (x i) ^ 2) (∏ i, ∫ (x : Config 10), φ x ^ 2)
  have S (y : Fin 13 → Config 10) : ∏ A, φ (y A)^2 = 0 ∨ ∀ A i, ‖y A i‖ ≤ 2.95 := or_iff_not_imp_left.2 fun h A i => not_lt.1 fun k => h (prod_eq_zero (mem_univ A) (by simp [s _ i k]))
  obtain ⟨g, v, v0, hv⟩ := good_rot NP.i S
  --> g : Fin 13 → ↥RG;  v : ℝ;  v0 : v ≤ 0;  hv : HI volume (fun y => (∏ i, φ (y i) ^ 2) * IT g y) v
  let B : Config 130 ≃L[ℝ] (Fin 13 → Config 10) := ((LinearEquiv.funCongrLeft ℝ Space e).trans (LinearEquiv.curry ℝ Space _ _)).toContinuousLinearEquiv
  have hB (x A i) : B x A i = x (e (A,i)) := rfl
  have mB : MeasurePreserving B := (MeasurePreserving.symm (MeasurableEquiv.curry _ _ _).symm mp_curry).comp (volume_measurePreserving_piCongrLeft (fun _ => Space) e).symm
  let T (A : Fin 13) (x : Config 10) : Config 10 := fun i => (ro (g A)).symm (x i-cen A)
  have mT : MeasurePreserving fun x A => T A (B x A) := (volume_preserving_pi fun A => volume_preserving_pi fun _ => (ro (g A)).symm.measurePreserving.comp (measurePreserving_sub_right volume (cen A))).comp mB
  let F (A) (x) := φ (T A x)
  have tF (A) : Trial (F A) := by
    have := hφ.comp ((Proper.equiv (ContinuousLinearEquiv.piCongrRight fun _ : Fin 10 => (ro (g A)).symm.toContinuousLinearEquiv)).comp (Proper.id.sub_const fun _ : Fin 10 => cen A)); /-> this : Trial fun x => φ ((ContinuousLinearEquiv.piCongrRight fun x => ↑(ro (g A)).symm) (x - fun x => cen ↑A)) -/ exact this
  have gF (A i x) : gradSqOf i (F A) x = gradSqOf i φ (T A x) := by
    simpa [F, T, sub_eq_add_neg] using (similarity (ro (g A)).symm (-(ro (g A)).symm (cen A)) one_pos φ).2.2 i x
  let f (x) := ∏ A, F A (B x A)
  have tf : Trial f := (Trial.prod tF).comp (.equiv B)
  have up (x x' A) (h : ∀ C ≠ A, B x' C = B x C) : f x' = F A (B x' A)*∏ C ∈ univ.erase A, F C (B x C) :=
    (mul_prod_erase _ _ (mem_univ A)).symm.trans (congrArg _ (prod_congr rfl fun C hC => by rw [h C (ne_of_mem_erase hC)]))
  clear_value B
  refine anti_lt nuclei (fun i => (e.symm i).1) (fun A => cen A) cen_far tf ?_ ?_ ?_
  --> ⊢ ∀ (i j : Fin 130), i ≠ j → (↑i < 65 ↔ ↑j < 65) → (e.symm i).1 = (e.symm j).1 → ∀ (x : Fin 130 → Space), f (x ∘ ⇑(Equiv.swap i j)) = -f x
  · simp only [e.surjective.forall, Prod.forall, he, e.symm_apply_apply, e.injective.ne_iff]
    --> ⊢ ∀ (a : Fin 13) (b : Fin 10) (a_1 : Fin 13) (b_1 : Fin 10), (a, b) ≠ (a_1, b_1) → (↑b < 5 ↔ ↑b_1 < 5) → a = a_1 → ∀ (x : Fin 130 → Space), f (x ∘ ⇑(Equiv.swap (e (a, b)) (e (a_1, b_1)))) = -f x
    rintro A i _ j n sp rfl x
    --> A : Fin 13;  i j : Fin 10;  sp : ↑i < 5 ↔ ↑j < 5;  n : (A, i) ≠ (A, j);  x : Fin 130 → Space
    --> ⊢ f (x ∘ ⇑(Equiv.swap (e (A, i)) (e (A, j)))) = -f x
    have : B (x ∘ Equiv.swap (e (A,i)) (e (A,j))) A = B x A ∘ Equiv.swap i j := funext fun k => by simp [hB, Equiv.swap_apply_def]; /-> k : Fin 10  ⊢ x (if k = i then e (A, j) else if k = j then e (A, i) else e (A, k)) = x (e (A, if k = i then j else if k = j then i else k)) -/ split_ifs <;> rfl
    rw [up x _ A (fun C h => funext fun k => by simp [hB, Equiv.swap_apply_def, h]), up x x A (by simp), this, ← neg_mul]
    --> ⊢ F A (B x A ∘ ⇑(Equiv.swap i j)) * ∏ C ∈ univ.erase A, F C (B x C) = -F A (B x A) * ∏ C ∈ univ.erase A, F C (B x C)
    exact congrArg (·*_) (hP i j (by simpa using n) sp (T A (B x A)))
  --> ⊢ ∀ (x : Config 130) (i : Fin 130), 2.95 < ‖x i - cen ↑(e.symm i).1‖ → f x = 0
  · intro x i h; /-> x : Config 130;  i : Fin 130;  h : 2.95 < ‖x i - cen ↑(e.symm i).1‖ -/ exact prod_eq_zero (mem_univ (e.symm i).1) (s _ (e.symm i).2 (by simpa [T, hB, -map_sub] using h))
  --> ⊢ (molecule 130 65 nuclei).energy f < 13 * E * ∫ (x : Config 130), f x ^ 2
  let d (x) := kinetic Ne1.mass φ x+Ne1.potential x*φ x^2
  have D : HI volume d (Ne1.energy φ) := .of (by have := Ne1_w; /-> this : Weight Ne1.potential  ⊢ Integrable d volume -/ fun_prop)
  have DA (A : Fin 13) : HI volume (fun y : Fin 13 → Config 10 => d (y A)*∏ C ∈ univ.erase A, φ (y C)^2) (Ne1.energy φ*(∫ x, φ x^2)^12) := by
    refine (HI.pi (μ := volume) (f := fun C x => if C = A then d x else φ x^2) (v := fun C => if C = A then Ne1.energy φ else ∫ x, φ x^2) fun C => by split_ifs <;> assumption).cv (fun y => ?_) ?_ <;> simp [prod_ite, filter_eq', filter_ne']
  have En : (molecule 130 65 nuclei).energy f = _ := Eq.trans (integral_congr_ae (by
    --> ⊢ (fun x => kinetic (molecule 130 65 nuclei).mass f x + (molecule 130 65 nuclei).potential x * f x ^ 2) =ᵐ[volume] fun a => ∑ i, d ((fun A => T A (B a A)) i) * ∏ C ∈ univ.erase i, φ ((fun A => T A (B a A)) C) ^ 2 + (∏ i, φ ((fun A => T A (B a A)) i) ^ 2) * IT g fun A => T A (B a A)
    have := ae_all_iff.2 fun A : Fin 13 => mB.quasiMeasurePreserving.ae ((Measure.quasiMeasurePreserving_eval (fun _ : Fin 13 => (volume : Measure (Config 10))) A).ae (tF A).ae_differentiableAt)
    --> this : ∀ᵐ (a : Config 130), ∀ (i : Fin 13), DifferentiableAt ℝ (F i) (Function.eval i (B a))
    filter_upwards [this, tf.ae_differentiableAt] with x h1 h2
    --> x : Fin 130 → Space;  h1 : ∀ (i : Fin 13), DifferentiableAt ℝ (F i) (Function.eval i (B x))
    --> h2 : DifferentiableAt ℝ f x
    --> ⊢ … = ∑ i, d (T i (B x i)) * ∏ C ∈ univ.erase i, φ (T C (B x C)) ^ 2 + (∏ i, φ (T i (B x i)) ^ 2) * IT g fun A => T A (B x A)
    have p (A i k) : pd (unitOf (e (A,i)) k) f x = pd (unitOf i k) (F A) (B x A)*∏ C ∈ univ.erase A, F C (B x C) := by
      refine pd_of_line h2 ((HasDerivAt.mul_const ((h1 A).hasFDerivAt.hasLineDerivAt (unitOf i k)) _).congr_of_eventuallyEq (.of_forall fun t => ?_))
      --> t : ℝ
      --> ⊢ (fun t => f (x + t • unitOf (e (A, i)) k)) t = (fun y => F A (Function.eval A (B x) + y • unitOf i k) * ∏ C ∈ univ.erase A, F C (B x C)) t
      dsimp only
      --> ⊢ f (x + t • unitOf (e (A, i)) k) = F A (Function.eval A (B x) + t • unitOf i k) * ∏ C ∈ univ.erase A, F C (B x C)
      rw [up x _ A fun C h => funext fun j => by simp [hB, unitOf, h]]; congr 2; funext j; /-> j : Fin 10  ⊢ B (x + t • unitOf (e (A, i)) k) A j = (Function.eval A (B x) + t • unitOf i k) j -/ simp [hB, unitOf, Pi.single_apply]
    have q (A i) : gradSqOf (e (A,i)) f x = gradSqOf i φ (T A (B x A))*∏ C ∈ univ.erase A, φ (T C (B x C))^2 := by
      rw [← gF]; /-> ⊢ gradSqOf (e (A, i)) f x = gradSqOf i (F A) (B x A) * ∏ C ∈ univ.erase A, φ (T C (B x C)) ^ 2 -/ simp only [gradSqOf, p, mul_pow, sum_mul, prod_pow, F]
    simp only [d, add_mul, sum_add_distrib, add_assoc]; refine congrArg₂ _ ?_ ?_
    --> ⊢ … = ∑ x_1, kinetic Ne1.mass φ (T x_1 (B x x_1)) * ∏ C ∈ univ.erase x_1, φ (T C (B x C)) ^ 2
    · simp only [kinetic_eq, ← e.sum_comp, Fintype.sum_prod_type, q, sum_mul, Ne1, molecule]; /-> ⊢ ∑ x_1, ∑ x_2, (gradSqOf x_2 φ (T x_1 (B x x_1)) * …) / (2 * 1) = ∑ x_1, ∑ i, gradSqOf i φ (T x_1 (B x x_1)) / (2 * 1) * ∏ C ∈ univ.erase x_1, φ (T C (B x C)) ^ 2 -/ scr
    --> ⊢ … = ∑ x_1, Ne1.potential (T x_1 (B x x_1)) * φ (T x_1 (B x x_1)) ^ 2 * ∏ C ∈ univ.erase x_1, φ (T C (B x C)) ^ 2 + (∏ C, φ (T C (B x C)) ^ 2) * IT g fun A => T A (B x A)
    · simp only [mul_assoc, mul_prod_erase univ (fun C => φ (T C (B x C))^2) (mem_univ _), ← sum_mul, f, F, ← prod_pow]
      --> ⊢ … * ∏ x_1, φ (T x_1 (B x x_1)) ^ 2 = (∑ i, Ne1.potential (T i (B x i))) * ∏ C, φ (T C (B x C)) ^ 2 + …
      rcases S fun A => T A (B x A) with h | h; simp only [h]; /-> h : ∏ A, φ (T A (B x A)) ^ 2 = 0  ⊢ … * 0 = (∑ i, Ne1.potential (T i (B x i))) * 0 + 0 * IT g fun A => T A (B x A) -/ ring
      --> h : ∀ (A : Fin 13) (i : Fin 10), ‖T A (B x A) i‖ ≤ 2.95
      rw [pot_split e g h (x := x) (by simp [T, hB])]; ring)) (((HI.sum univ fun A _ => DA A).add hv).comp mT).e
  --> En : (molecule 130 65 nuclei).energy f = ∑ i, Ne1.energy φ * (∫ (x : Config 10), φ x ^ 2) ^ 12 + v
  rw [En, show ∫ x, f x^2 = _ from ((NP.comp mT).cv (fun x => (prod_pow ..).symm) rfl).e]
  --> ⊢ ∑ i, Ne1.energy φ * (∫ (x : Config 10), φ x ^ 2) ^ 12 + v < 13 * E * ∏ i, ∫ (x : Config 10), φ x ^ 2
  simp only [sum_const, prod_const, card_univ, Fintype.card_fin, nsmul_eq_mul]; push_cast
  --> ⊢ 13 * (Ne1.energy φ * (∫ (x : Config 10), φ x ^ 2) ^ 12) + v < 13 * E * (∫ (x : Config 10), φ x ^ 2) ^ 13
  linarith [mul_lt_mul_of_pos_right hE (pow_pos n0 12)]
end
end

-- Module Cut
section
open QM Numerics Finset Real
noncomputable section
lemma grad_lip {N} {θ : Config N → ℝ} {x i} {K : ℝ} (K0 : 0 ≤ K) (h : ∀ᶠ v in nhds (0:Space), |θ (x+Pi.single i v)-θ x| ≤ K*‖v‖) : gradSqOf i θ x ≤ K^2 := by
  by_cases d : DifferentiableAt ℝ θ x; swap; /-> d : ¬DifferentiableAt ℝ θ x -/ simp [gradSqOf, pd, fderiv_zero_of_not_differentiableAt d, sq_nonneg]
  --> d : DifferentiableAt ℝ θ x
  let S := ContinuousLinearMap.single ℝ (fun _ : Fin N => Space) i
  have D := HasFDerivAt.comp (0:Space) (f := fun v => x+S v) (g := θ) (g' := fderiv ℝ θ x) (by simpa using d.hasFDerivAt) (S.hasFDerivAt.const_add x)
  --> D : HasFDerivAt (θ ∘ fun v => x + S v) (fderiv ℝ θ x ∘SL S) 0
  have L := D.le_of_lip' K0 (by simpa [S] using h)
  --> L : ‖fderiv ℝ θ x ∘SL S‖ ≤ K
  refine le_trans (le_of_eq ?_) (pow_le_pow_left₀ (norm_nonneg _) L 2)
  --> ⊢ gradSqOf i θ x = ‖fderiv ℝ θ x ∘SL S‖ ^ 2
  rw [(EuclideanSpace.basisFun (Fin 3) ℝ).norm_dual]; /-> ⊢ gradSqOf i θ x = ∑ i, (fderiv ℝ θ x ∘SL S) ((EuclideanSpace.basisFun (Fin 3) ℝ) i) ^ 2 -/ simp [gradSqOf, pd, unitOf, unit, S]
def wall (r : ℝ) : ℝ := if 2.905 < r then 1 else 0
@[fun_prop] lemma wall_s : Slow wall := .of_bounded (Measurable.ite measurableSet_Ioi measurable_const measurable_const) 1 fun x => by unfold wall; /-> ⊢ |if 2.905 < x then 1 else 0| ≤ 1 -/ split_ifs <;> simp
lemma crude : AtLeast Ne1 (-500) := fun ψ h _ => by
  --> ⊢ -500 * ∫ (x : Fin 10 → Space), ψ x ^ 2 ≤ Ne1.energy ψ
  have r2 : Rapid fun x => ψ x^2 := by fun_prop
  have V := ((HI.sum univ fun i _ => HI.of (f := fun x : Config 10 => 1/‖x i-0‖*ψ x^2) (by fun_prop)).mul (-10)).le (.of (Ne1_w.mul_rapid r2).integrable) (.of_forall fun x => by
    --> x : Config 10  ⊢ -10 * ∑ i, 1 / ‖x i - 0‖ * ψ x ^ 2 ≤ Ne1.potential x * ψ x ^ 2
    have : 0 ≤ (∑ i, ∑ j ∈ Iio i, 1/‖x i-x j‖)*ψ x^2 := by positivity
    simp only [Ne1_pot, sub_zero, ← sum_mul, div_eq_mul_one_div (10:ℝ), ← mul_sum]; /-> ⊢ -10 * ((∑ i, 1 / ‖x i‖) * ψ x ^ 2) ≤ (∑ i, ∑ j < i, 1 / ‖x i - x j‖ - 10 * ∑ i, 1 / ‖x i‖) * ψ x ^ 2 -/ linarith)
  --> V : -10 * ∑ i, ∫ (x : Config 10), 1 / ‖x i - 0‖ * ψ x ^ 2 ∂volume ≤ ∫ (x : Config 10), Ne1.potential x * ψ x ^ 2 ∂volume
  have C := sum_le_sum fun i (_ : i ∈ univ) => coulomb_nucleus_le h i 0 10
  --> C : ∑ i, 2 * 10 * ∫ (x : Config 10), 1 / ‖x i - 0‖ * ψ x ^ 2 ≤ ∑ i, ((∫ (x : Config 10), gradSqOf i ψ x) + 10 ^ 2 * ∫ (x : Config 10), ψ x ^ 2)
  rw [energy_eq Ne1_w h.trial]
  --> ⊢ … ≤ ∑ i, (∫ (x : Config 10), gradSqOf i ψ x) / (2 * Ne1.mass i) + ∫ (x : Fin 10 → Space), Ne1.potential x * ψ x ^ 2
  simp only [show ∀ i, Ne1.mass i = 1 from fun _ => rfl, sum_add_distrib, ← mul_sum, ← sum_div, sum_const, card_univ, Fintype.card_fin, nsmul_eq_mul] at C ⊢
  --> C : 2 * 10 * ∑ i, … ≤ (∑ x, ∫ (x_1 : Config 10), gradSqOf x ψ x_1) + 10 ^ 2 * (↑10 * ∫ (x : Config 10), ψ x ^ 2)
  --> ⊢ … ≤ (∑ i, ∫ (x : Config 10), gradSqOf i ψ x) / (2 * 1) + …
  push_cast at C; /-> C : … ≤ … + 10 ^ 2 * (10 * ∫ (x : Config 10), ψ x ^ 2) -/ linarith
lemma cut {ψ : Config 10 → ℝ} (hψ : Trial ψ) (hP : Pauli 5 ψ) {E : ℝ} (E1 : E ≤ -128) (E2 : -500 ≤ E) (h : Ne1.energy ψ + 984.5*∫ x, (∑ i, wall ‖x i‖)*ψ x^2 < E*∫ x, ψ x^2) : quantity < 13*E := by
  let t (y : Space) := 35*max 0 (‖y‖-2.905)
  let θ (x : Config 10) := min (π/2) (∑ i, t (x i))
  have tθ : Tempered θ := by fun_prop
  have P (F : ℝ → ℝ) : Pauli 5 fun x => F (θ x)*ψ x := fun i j a b x => by
    --> F : ℝ → ℝ;  i j : Fin 10;  a : i ≠ j;  b : ↑i < 5 ↔ ↑j < 5;  x : Fin 10 → Space
    --> ⊢ (fun x => F (θ x) * ψ x) (x ∘ ⇑(Equiv.swap i j)) = -(fun x => F (θ x) * ψ x) x
    simp only [hP i j a b, θ, Function.comp_apply, Equiv.sum_comp (Equiv.swap i j) fun i => t (x i), mul_neg]
  have I := ims_energy Ne1_w univ (χ := fun (b : Bool) x => cond b (cos (θ x)) (sin (θ x))) (fun b _ => by cases b <;> simp only [cond] <;> fun_prop) (by simp) hψ
  --> I : (∑ a, Ne1.energy fun x => (bif a then cos (θ x) else sin (θ x)) * ψ x) = (Ne1.perturb fun x => ∑ a, kinetic Ne1.mass (fun x => bif a then cos (θ x) else sin (θ x)) x).energy ψ
  simp only [Fintype.sum_bool, cond] at I
  --> I : ((Ne1.energy fun x => cos (θ x) * ψ x) + Ne1.energy fun x => sin (θ x) * ψ x) = (Ne1.perturb fun x => kinetic Ne1.mass (fun x => cos (θ x)) x + kinetic Ne1.mass (fun x => sin (θ x)) x).energy ψ
  have W : Weight fun x => kinetic Ne1.mass (fun x => cos (θ x)) x + kinetic Ne1.mass (fun x => sin (θ x)) x := by simp only [kinetic_eq]; /-> ⊢ Weight fun x => ∑ i, gradSqOf i (fun x => cos (θ x)) x / (2 * Ne1.mass i) + ∑ i, gradSqOf i (fun x => sin (θ x)) x / (2 * Ne1.mass i) -/ fun_prop
  rw [energy_perturb Ne1_w W hψ, mean] at I
  --> I : … = Ne1.energy ψ + ∫ (x : Fin 10 → Space), (… + …) * ψ x ^ 2
  have r2 : Rapid fun x => ψ x^2 := by fun_prop
  have tc : Trial fun x => cos (θ x)*ψ x := by fun_prop
  have ts : Trial fun x => sin (θ x)*ψ x := by fun_prop
  have C := crude.admits Ne1_w ((smoothable_pauli 5).admits ts (P sin))
  --> C : -500 * ∫ (x : Config 10), (sin (θ x) * ψ x) ^ 2 ≤ Ne1.energy fun x => sin (θ x) * ψ x
  have C' := crude.admits Ne1_w ((smoothable_pauli 5).admits tc (P cos))
  --> C' : -500 * ∫ (x : Config 10), (cos (θ x) * ψ x) ^ 2 ≤ Ne1.energy fun x => cos (θ x) * ψ x
  have Ns := HI.of (μ := volume) (f := fun x => (sin (θ x)*ψ x)^2) (by fun_prop)
  --> Ns : HI volume (fun x => (sin (θ x) * ψ x) ^ 2) (∫ (x : Config 10), (sin (θ x) * ψ x) ^ 2)
  have N := ((Ns.add (HI.of (f := fun x => (cos (θ x)*ψ x)^2) (by fun_prop))).cv (g := fun x => ψ x^2) (fun x => by simp [mul_pow, ← add_mul]) rfl).e
  --> N : ∫ (x : Config 10), ψ x ^ 2 = (∫ (x : Config 10), (sin (θ x) * ψ x) ^ 2) + ∫ (x : Config 10), (cos (θ x) * ψ x) ^ 2 ∂volume
  have L := ((HI.of (W.mul_rapid r2).integrable).add (Ns.mul 372)).le ((HI.of (f := fun x : Config 10 => (∑ i, wall ‖x i‖)*ψ x^2) (by fun_prop)).mul 984.5) (by
    --> ⊢ ∀ᵐ (x : Fin 10 → Space), (kinetic Ne1.mass (fun x => cos (θ x)) x + kinetic Ne1.mass (fun x => sin (θ x)) x) * ψ x ^ 2 + 372 * (sin (θ x) * ψ x) ^ 2 ≤ 984.5 * ((∑ i, wall ‖x i‖) * ψ x ^ 2)
    have : ∀ᵐ y : Space, ‖y‖ ≠ 2.905 := by simpa [ae_iff, Metric.sphere] using Measure.addHaar_sphere volume (0:Space) 2.905
    filter_upwards [tθ.ae_differentiableAt, ae_all_iff.2 (ae_particle this)] with x d ne
    --> x : Fin 10 → Space;  d : DifferentiableAt ℝ θ x;  ne : ∀ (i : Fin 10), ‖x i‖ ≠ 2.905
    have l (i v) : |θ (x+Pi.single i v)-θ x| ≤ |t (x i+v)-t (x i)| := by
      refine (abs_min_sub_min_le_max ..).trans ?_
      --> ⊢ max |π / 2 - π / 2| |∑ i_1, t ((x + Pi.single i v) i_1) - ∑ i, t (x i)| ≤ |t (x i + v) - t (x i)|
      rw [← sum_sub_distrib, sum_eq_single i (fun j _ h => by simp [h]) (by simp)]; /-> ⊢ max |π / 2 - π / 2| |t ((x + Pi.single i v) i) - t (x i)| ≤ |t (x i + v) - t (x i)| -/ simp
    have G (i) : gradSqOf i θ x ≤ 35^2*wall ‖x i‖ := by
      unfold wall; split_ifs with k
      --> k : 2.905 < ‖x i‖  ⊢ gradSqOf i θ x ≤ 35 ^ 2 * 1
      · refine (grad_lip (K := 35) (by norm_num) (.of_forall fun v => (l i v).trans ?_)).trans (by simp)
        --> v : Space  ⊢ |t (x i + v) - t (x i)| ≤ 35 * ‖v‖
        simp only [t, ← mul_sub, abs_mul, Nat.abs_ofNat]; gcongr
        --> ⊢ |max 0 (‖x i + v‖ - 2.905) - max 0 (‖x i‖ - 2.905)| ≤ ‖v‖
        refine (abs_max_sub_max_le_max ..).trans ?_; /-> ⊢ max |0 - 0| |‖x i + v‖ - 2.905 - (‖x i‖ - 2.905)| ≤ ‖v‖ -/ simpa using abs_norm_sub_norm_le (x i+v) (x i)
      --> k : ¬2.905 < ‖x i‖  ⊢ gradSqOf i θ x ≤ 35 ^ 2 * 0
      · refine (grad_lip le_rfl ?_).trans (by simp)
        --> ⊢ ∀ᶠ (v : Space) in nhds 0, |θ (x + Pi.single i v) - θ x| ≤ 0 * ‖v‖
        have k := (not_lt.1 k).lt_of_ne (ne i)
        --> k : ‖x i‖ < 2.905
        filter_upwards [(isOpen_lt (by fun_prop : Continuous fun v => ‖x i+v‖) (continuous_const (y := 2.905))).eventually_mem (x := 0) (by simpa)] with v (hv : ‖x i+v‖ < 2.905)
        --> v : Space;  hv : ‖x i + v‖ < 2.905
        exact (l i v).trans (by simp [t, hv.le, k.le])
    have K : kinetic Ne1.mass (fun x => cos (θ x)) x + kinetic Ne1.mass (fun x => sin (θ x)) x ≤ 612.5*∑ i, wall ‖x i‖ := by
      simp only [kinetic_eq, ← sum_add_distrib, mul_sum]; refine sum_le_sum fun i _ => ?_
      --> i : Fin 10;  x✝ : i ∈ univ
      --> ⊢ gradSqOf i (fun x => cos (θ x)) x / (2 * Ne1.mass i) + gradSqOf i (fun x => sin (θ x)) x / (2 * Ne1.mass i) ≤ 612.5 * wall ‖x i‖
      have := G i
      --> this : gradSqOf i θ x ≤ 35 ^ 2 * wall ‖x i‖
      simp only [gradSqOf, pd_comp (hasDerivAt_cos _) d, pd_comp (hasDerivAt_sin _) d, mul_pow, ← mul_sum, neg_sq, sin_sq, show Ne1.mass i = 1 from rfl] at this ⊢; /-> this : ∑ k, pd (unitOf i k) θ x ^ 2 ≤ 35 ^ 2 * wall ‖x i‖  ⊢ ((1 - cos (θ x) ^ 2) * ∑ i_1, pd (unitOf i i_1) θ x ^ 2) / (2 * 1) + (cos (θ x) ^ 2 * ∑ i_1, pd (unitOf i i_1) θ x ^ 2) / (2 * 1) ≤ 612.5 * wall ‖x i‖ -/ linarith
    have S : sin (θ x)^2 ≤ ∑ i, wall ‖x i‖ := by
      by_cases! k : ∃ i, 2.905 < ‖x i‖
      --> k : ∃ i, 2.905 < ‖x i‖
      · obtain ⟨i, k⟩ := k
        --> i : Fin 10;  k : 2.905 < ‖x i‖
        exact le_trans (by rw [wall, if_pos k]; exact sin_sq_le_one _) (single_le_sum (f := fun i => wall ‖x i‖) (fun _ _ => by unfold wall; positivity) (mem_univ i))
      --> k : ∀ (i : Fin 10), ‖x i‖ ≤ 2.905
      · rw [show θ x = 0 by simp [θ, t, k]; positivity]; simp; unfold wall; /-> ⊢ 0 ≤ ∑ i, if 2.905 < ‖x i‖ then 1 else 0 -/ positivity
    linarith [mul_le_mul_of_nonneg_right K (sq_nonneg (ψ x)), mul_le_mul_of_nonneg_right S (sq_nonneg (ψ x))])
  --> L : (∫ (x : Fin 10 → Space), (kinetic Ne1.mass (fun x => cos (θ x)) x + kinetic Ne1.mass (fun x => sin (θ x)) x) * ψ x ^ 2) + 372 * ∫ (x : Config 10), (sin (θ x) * ψ x) ^ 2 ≤ 984.5 * ∫ (x : Config 10), (∑ i, wall ‖x i‖) * ψ x ^ 2 ∂volume
  have s0 : 0 ≤ ∫ x, (sin (θ x)*ψ x)^2 := by positivity
  have c0 : 0 ≤ ∫ x, (cos (θ x)*ψ x)^2 := by positivity
  have F : Ne1.energy (fun x => cos (θ x)*ψ x) < E*∫ x, (cos (θ x)*ψ x)^2 := by rw [N] at h; /-> h : … < E * ((∫ (x : Config 10), (sin (θ x) * ψ x) ^ 2) + ∫ (x : Config 10), (cos (θ x) * ψ x) ^ 2 ∂volume) -/ linarith [mul_le_mul_of_nonneg_right E1 s0]
  refine glue tc (P cos) (fun x i k => ?_) F (c0.lt_of_ne fun e => by rw [← e] at F C'; /-> C' : -500 * 0 ≤ Ne1.energy fun x => cos (θ x) * ψ x;  F : (Ne1.energy fun x => cos (θ x) * ψ x) < E * 0;  e : 0 = ∫ (x : Config 10), (cos (θ x) * ψ x) ^ 2  ⊢ False -/ linarith)
  --> x : Config 10;  i : Fin 10;  k : 2.95 < ‖x i‖  ⊢ cos (θ x) * ψ x = 0
  have : θ x = π/2 := min_eq_left (le_trans (by simp only [t]; linarith [le_max_right 0 (‖x i‖-2.905), pi_lt_d2]) (single_le_sum (f := fun i => t (x i)) (fun _ _ => by positivity) (mem_univ i)))
  simp [this]
end
end

-- Module UInt
def UInt.Facts : Prop :=
  (∀ «p» : ℕ, «p» < (Numerics.«npr») → (((Numerics.«pl» «p») < (5 : ℕ)) ∧ ((0 : ℝ) < (Numerics.«pal» «p»)))) ∧
  (∀ «i» : ℕ, «i» < (Numerics.«nsh») → (((0 : ℝ) < (Numerics.«uW» «i» «i»)) ∧ (∀ «p» : ℕ, «p» < (Numerics.«npr») → (((Numerics.«pl» «p») = (Numerics.«ul» «i»)) ∨ ((Numerics.«uU» «i» «p») = (0 : ℝ)))))) ∧
  (∀ «o» : ℕ, «o» < (Numerics.«norb») → (((Numerics.«osh» «o») < (Numerics.«nsh»)) ∧ (((Numerics.«oan» «o») < (49 : ℕ)) ∧ (((Numerics.«yl» (Numerics.«oan» «o»)) = (Numerics.«ul» (Numerics.«osh» «o»))) ∧ (∀ «e» : ℕ, «e» < (Numerics.«norb») → ((«o» = «e») ∨ (¬(((Numerics.«osh» «o») = (Numerics.«osh» «e»)) ∧ ((Numerics.«oan» «o») = (Numerics.«oan» «e»)))))))))) ∧
  (∀ «j» : ℕ, «j» < (Numerics.«nk») → ((0 : ℝ) ≤ (Numerics.«ka» «j»))) ∧
  True
section
open QM Numerics Finset Real
noncomputable section
def uo (o : ℕ) (x : Space) := ∑ p ∈ range npr, uU (osh o) p * pg (oan o) (pal p) x
def uV (r : ℝ) := 0.999999*(984.5*wall r-10/r)
def uK (r : ℝ) := ∑ j ∈ range nk, kc j*exp (-ka j*r^2)
lemma uV_w : Weight fun x : Space => uV ‖x‖ := by unfold uV; /-> ⊢ Weight fun x => 0.999999 * (984.5 * wall ‖x‖ - 10 / ‖x‖) -/ fun_prop
lemma pg_form {a b : ℕ} (ha : a < 49) (hb : b < 49) {α β : ℝ} (h1 : 0 < α) (h2 : 0 < β) : form₁ (fun x => uV ‖x‖) (pg a α) (pg b β) = uh0 a b α β := by
  have h := add_pos h1 h2
  --> h : 0 < α + β
  rw [form₁_eq uV_w (pg_trial a h1) (pg_trial b h2), pg_pot ha hb h1 h2 _ uV_w, uh0]
  --> ⊢ (∑ k, (∫ (x : Space), pd (unit k) (pg a α) x * pd (unit k) (pg b β) x) / 2 + if a = b then ∫ (r : ℝ) in Set.Ioi 0, uV r * gs (2 * yl a + 2) (α + β) r else 0) = ukin a b α β + if a = b then 0.999999 * (984.5 * tailJ (2 * yl a + 2) (α + β) 2.905 - 10 * tailJ (2 * yl a + 1) (α + β) 0) else 0
  refine congrArg₂ _ ?_ (if_congr Iff.rfl ?_ rfl)
  --> ⊢ ∑ k, (∫ (x : Space), pd (unit k) (pg a α) x * pd (unit k) (pg b β) x) / 2 = ukin a b α β
  · have e {a} (ha : a < 49) (α v x) : pd v (pg a α) x = ∑ k ∈ range (yt a), yc a k*pd v (gto α 0 fun i => ye a k i) x := by
      rw [show pg a α = fun x => ∑ k ∈ range (yt a), yc a k*gto α 0 (fun i => ye a k i) x by ext x; /-> ⊢ pg a α x = ∑ k ∈ range (yt a), yc a k * gto α 0 (fun i => ye a k ↑i) x -/ simp [pg, Y_poly ha, gto, sum_mul, mul_assoc]]
      --> ⊢ pd v (fun x => ∑ k ∈ range (yt a), yc a k * gto α 0 (fun i => ye a k ↑i) x) x = …
      have this (l : Fin 3 → ℕ) : Differentiable ℝ (gto α 0 l) := ContDiff.differentiable (n := (⊤:ℕ∞)) (by fun_prop) (by simp)
      rw [pd_sum _ fun _ _ => (this _ _).const_mul _]; /-> ⊢ ∑ i ∈ range (yt a), pd v (fun y => yc a i * gto α 0 (fun i_1 => ye a i ↑i_1) y) x = … -/ simp (disch := exact this _ _) only [pd_const_mul]
    rw [ukin, sum_range (n := 3)]; sc d _h
    --> d : Fin 3;  _h : d ∈ univ
    --> ⊢ (∫ (x : Space), pd (unit d) (pg a α) x * pd (unit d) (pg b β) x) / 2 = (∑ k ∈ range (yt a), ∑ l ∈ range (yt b), (yc a k * ∏ j ∈ range 3, if j = ↑d then qm_slopes α 0 (ye a k j) β 0 (ye b l j) else qm_overlap α 0 (ye a k j) β 0 (ye b l j)) * yc b l) / 2
    simp only [e ha, e hb]; rw [integral_sum_mul_sum _ _ _ _ fun _ _ _ _ => by fun_prop (disch := assumption)]
    --> ⊢ (∑ i ∈ range (yt a), ∑ j ∈ range (yt b), (yc a i * ∫ (x : Space), pd (unit d) (gto α 0 fun i_1 => ye a i ↑i_1) x * pd (unit d) (gto β 0 fun i => ye b j ↑i) x) * yc b j) / 2 = …
    simp only [gto_slopes h, prod_range, Fin.val_inj, PiLp.zero_apply]
  --> ⊢ ∫ (r : ℝ) in Set.Ioi 0, uV r * gs (2 * yl a + 2) (α + β) r = 0.999999 * (984.5 * tailJ (2 * yl a + 2) (α + β) 2.905 - 10 * tailJ (2 * yl a + 1) (α + β) 0)
  · have W : HI (volume.restrict (Set.Ioi 0)) ((Set.Ioi 2.905).indicator (gs (2*yl a+2) (α+β))) (tailJ (2*yl a+2) (α+β) 2.905) := ⟨(gs_i _ h).restrict.indicator measurableSet_Ioi, by
      --> ⊢ ∫ (x : ℝ) in Set.Ioi 0, (Set.Ioi 2.905).indicator (gs (2 * yl a + 2) (α + β)) x = tailJ (2 * yl a + 2) (α + β) 2.905
      rw [setIntegral_indicator measurableSet_Ioi, Set.Ioi_inter_Ioi, max_eq_right (by norm_num), (gs_tail _ h _).e]⟩
    refine ((((W.mul _).sub ((gs_tail _ h 0).mul _)).mul _).cv (fun r => ?_) rfl).e
    --> r : ℝ
    --> ⊢ uV r * gs (2 * yl a + 2) (α + β) r = 0.999999 * (984.5 * (Set.Ioi 2.905).indicator (gs (2 * yl a + 2) (α + β)) r - 10 * gs (2 * yl a + 1) (α + β) r)
    have : gs (2*yl a+1) (α+β) r = gs (2*yl a+2) (α+β) r/r := by
      unfold gs; by_cases z : r = 0; simp [z]; field_simp; /-> z : ¬r = 0  ⊢ r ^ (2 * yl a + 1) * r = r ^ (2 * yl a + 2) -/ ring
    simp only [uV, wall, Set.indicator_apply, Set.mem_Ioi, this]; /-> ⊢ 0.999999 * ((984.5 * if 2.905 < r then 1 else 0) - 10 / r) * gs (2 * yl a + 2) (α + β) r = 0.999999 * ((984.5 * if 2.905 < r then gs (2 * yl a + 2) (α + β) r else 0) - 10 * (gs (2 * yl a + 2) (α + β) r / r)) -/ split_ifs <;> ring
variable (hZ : Baz.Facts) (hU : UInt.Facts)
include hU
lemma uo_t (a) : ∀ p ∈ range npr, Trial (pg a (pal p)) := fun p h => pg_trial _ (hU.1 p (mem_range.1 h)).2
lemma uU0 {o p} (ho : o < norb) (hp : p < npr) : yl (oan o) = pl p ∨ uU (osh o) p = 0 :=
  ((hU.2.1 _ (hU.2.2.1 o ho).1).2 p hp).imp_left fun h => by rw [h, (hU.2.2.1 o ho).2.2.1]
lemma uo_orb : Orbitals norb uo := by
  refine ⟨fun o _ => Trial.sum _ fun p h => (uo_t hU _ p h).const_mul _, fun o ho e he => ?_⟩
  --> o : ℕ;  ho : o < norb;  e : ℕ;  he : e < norb
  --> ⊢ ∫ (y : Space), uo o y * uo e y = if o = e then 1 else 0
  have sq : ∀ l < 5, l*l < 49 ∧ yl (l*l) = l := by decide
  have S : ∀ p < npr, ∀ q < npr, ∫ y, pg (pl p*pl p) (pal p) y*pg (pl q*pl q) (pal q) y = uS p q := fun p hp q hq => by
    --> p : ℕ;  hp : p < npr;  q : ℕ;  hq : q < npr
    --> ⊢ ∫ (y : Space), pg (pl p * pl p) (pal p) y * pg (pl q * pl q) (pal q) y = uS p q
    rw [pg_ov (sq _ (hU.1 p hp).1).1 (sq _ (hU.1 q hq).1).1 (hU.1 p hp).2 (hU.1 q hq).2, (sq _ (hU.1 p hp).1).2, uS]; /-> ⊢ (if pl p * pl p = pl q * pl q then tailJ (2 * pl p + 2) (pal p + pal q) 0 else 0) = if pl p = pl q then tailJ (2 * pl p + 2) (pal p + pal q) 0 else 0 -/ simp only [Nat.mul_self_inj]
  obtain ⟨o1,o2,-,o4⟩ := hU.2.2.1 o ho; obtain ⟨e1,e2,-⟩ := hU.2.2.1 e he
  --> o1 : osh o < nsh;  o2 : oan o < 49;  o4 : ∀ e < norb, o = e ∨ ¬(osh o = osh e ∧ oan o = oan e)
  --> e1 : osh e < nsh;  e2 : oan e < 49
  have G := (orbitals_of_gramSchmidt (n := nsh) (U := uU) (fun p h => uo_t hU (pl p*pl p) p (mem_range.2 h)) uS uC uW S (fun j _ i _ => by rw [uW]) (fun i p => by rw [uU]) fun i h => (hU.2.1 i h).1).overlap _ o1 _ e1
  --> G : ∫ (y : Space), combine npr (fun p => pg (pl p * pl p) (pal p)) uU (osh o) y * combine npr (fun p => pg (pl p * pl p) (pal p)) uU (osh e) y = if osh o = osh e then 1 else 0
  simp only [combine, uo] at G ⊢
  --> G : ∫ (y : Space), (∑ x ∈ range npr, uU (osh o) x * pg (pl x * pl x) (pal x) y) * ∑ x ∈ range npr, uU (osh e) x * pg (pl x * pl x) (pal x) y = if osh o = osh e then 1 else 0
  --> ⊢ ∫ (y : Space), (∑ p ∈ range npr, uU (osh o) p * pg (oan o) (pal p) y) * ∑ p ∈ range npr, uU (osh e) p * pg (oan e) (pal p) y = if o = e then 1 else 0
  rw [integral_sum_mul_sum _ _ _ _ fun p hp q hq => ((uo_t hU _ p hp).mul_tempered (uo_t hU _ q hq).tempered).integrable] at G ⊢
  --> G : ∑ i ∈ range npr, ∑ j ∈ range npr, (uU (osh o) i * ∫ (x : Space), pg (pl i * pl i) (pal i) x * pg (pl j * pl j) (pal j) x) * uU (osh e) j = if osh o = osh e then 1 else 0
  --> ⊢ ∑ i ∈ range npr, ∑ j ∈ range npr, (uU (osh o) i * ∫ (x : Space), pg (oan o) (pal i) x * pg (oan e) (pal j) x) * uU (osh e) j = if o = e then 1 else 0
  rw [rs_congr fun p hp => rs_congr fun q hq => by rw [pg_ov o2 e2 (hU.1 p hp).2 (hU.1 q hq).2]]
  --> ⊢ ∑ i ∈ range npr, ∑ i_1 ∈ range npr, (uU (osh o) i * if oan o = oan e then tailJ (2 * yl (oan o) + 2) (pal i + pal i_1) 0 else 0) * uU (osh e) i_1 = if o = e then 1 else 0
  by_cases h : oan o = oan e
  --> h : oan o = oan e
  · refine Eq.trans (rs_congr fun p hp => rs_congr fun q hq => ?_) (G.trans (if_congr ⟨fun k => (o4 e he).resolve_right (not_not.2 ⟨k,h⟩), congrArg _⟩ rfl rfl))
    --> p : ℕ;  hp : p < npr;  q : ℕ;  hq : q < npr
    --> ⊢ (uU (osh o) p * if oan o = oan e then tailJ (2 * yl (oan o) + 2) (pal p + pal q) 0 else 0) * uU (osh e) q = (uU (osh o) p * ∫ (x : Space), pg (pl p * pl p) (pal p) x * pg (pl q * pl q) (pal q) x) * uU (osh e) q
    rw [S p hp q hq]
    --> ⊢ … = uU (osh o) p * uS p q * uU (osh e) q
    rcases uU0 hU ho hp with a | a; swap; /-> a : uU (osh o) p = 0 -/ simp [a]
    --> a : yl (oan o) = pl p
    rcases uU0 hU he hq with b | b; swap; /-> b : uU (osh e) q = 0 -/ simp [b]
    --> b : yl (oan e) = pl q
    simp [uS, ← a, ← b, h]
  --> h : ¬oan o = oan e
  · simp [h, show o ≠ e from fun k => h (congrArg _ k)]
lemma uo_h {o e} (ho : o < norb) (he : e < norb) : form₁ (fun x => uV ‖x‖) (uo o) (uo e) = uh o e := by
  obtain ⟨o1,o2,-⟩ := hU.2.2.1 o ho; obtain ⟨e1,e2,-⟩ := hU.2.2.1 e he
  --> o1 : osh o < nsh;  o2 : oan o < 49;  e1 : osh e < nsh;  e2 : oan e < 49
  unfold uo; rw [form₁_sum_sum uV_w _ _ _ _ (uo_t hU _) (uo_t hU _)]
  --> ⊢ ∑ i ∈ range npr, ∑ j ∈ range npr, uU (osh o) i * form₁ (fun x => uV ‖x‖) (pg (oan o) (pal i)) (pg (oan e) (pal j)) * uU (osh e) j = uh o e
  refine rs_congr fun p hp => rs_congr fun q hq => ?_
  --> p : ℕ;  hp : p < npr;  q : ℕ;  hq : q < npr
  --> ⊢ uU (osh o) p * form₁ (fun x => uV ‖x‖) (pg (oan o) (pal p)) (pg (oan e) (pal q)) * uU (osh e) q = if pl p = ul (osh o) ∧ pl q = ul (osh e) then uU (osh o) p * uh0 (oan o) (oan e) (pal p) (pal q) * uU (osh e) q else 0
  rw [pg_form o2 e2 (hU.1 p hp).2 (hU.1 q hq).2]
  --> ⊢ … = if pl p = ul (osh o) ∧ pl q = ul (osh e) then uU (osh o) p * uh0 (oan o) (oan e) (pal p) (pal q) * uU (osh e) q else 0
  rcases (hU.2.1 _ o1).2 p hp with a | a <;> rcases (hU.2.1 _ e1).2 q hq with b | b <;> simp [a,b]
include hZ in
lemma uo_g {a b c d} (ha : a < norb) (hb : b < norb) (hc : c < norb) (hd : d < norb) : ∫ y, ∫ z, (uo a*uo b) y*(uo c*uo d) z*uK ‖y-z‖ = ug a b c d := by
  have K {o} (ho : o < norb) {f : ℕ → Space×Space → ℝ} {v : ℕ → ℕ → ℝ} (h : ∀ p < npr, yl (oan o) = pl p → HI volume (f p) (∑ n ∈ range 9, uA (oan a) (oan b) (oan c) (oan d) n*v p n)) :
      HI volume (fun z => ∑ p ∈ range npr, uU (osh o) p*f p z) (∑ n ∈ range 9, uA (oan a) (oan b) (oan c) (oan d) n*∑ p ∈ range npr, uU (osh o) p*v p n) := by
    simp only [mul_sum]; rw [sum_comm]; refine HI.rs _ fun p hp => ?_
    --> p : ℕ;  hp : p < npr
    --> ⊢ HI volume (fun z => uU (osh o) p * f p z) (∑ x ∈ range 9, uA (oan a) (oan b) (oan c) (oan d) x * (uU (osh o) p * v p x))
    rcases uU0 hU ho hp with k | k
    --> k : yl (oan o) = pl p
    · exact ((h p hp k).mul _).cv (fun _ => rfl) (by rw [mul_sum]; /-> ⊢ ∑ x ∈ range 9, … = ∑ i ∈ range 9, uU (osh o) p * (uA (oan a) (oan b) (oan c) (oan d) i * v p i) -/ scr)
    --> k : uU (osh o) p = 0
    · constructor <;> simp [k]
  have L {o} (ho : o < norb) := (hU.2.2.1 o ho).2.1
  --> L : ∀ {o : ℕ}, o < norb → oan o < 49
  have H := K ha fun p hp ep => K hb fun q hq eq => K hc fun r hr er => K hd (v := uR0 p q r) fun s hs es =>
    (HI.rs nk fun j hj => (mehler (x1 := pal p) (x2 := pal r) (x3 := pal q) (x4 := pal s) (a := ka j) (b := 0) (L ha) (L hc) (L hb) (L hd) (by
      --> p : ℕ;  hp : p < npr;  ep : yl (oan a) = pl p;  q : ℕ;  hq : q < npr;  eq : yl (oan b) = pl q;  r : ℕ
      --> hr : r < npr;  er : yl (oan c) = pl r;  s : ℕ;  hs : s < npr;  es : yl (oan d) = pl s;  j : ℕ
      --> hj : j < nk  ⊢ KOk (pal p + pal q) (pal r + pal s) (ka j) 0
      refine ⟨?_,?_,?_,?_⟩ <;> linarith [(hU.1 p hp).2, (hU.1 q hq).2, (hU.1 r hr).2, (hU.1 s hs).2, hU.2.2.2.1 j hj])).mul (kc j)).cv (fun _ => rfl) (by
      --> p : ℕ;  hp : p < npr;  ep : yl (oan a) = pl p;  q : ℕ;  hq : q < npr;  eq : yl (oan b) = pl q;  r : ℕ
      --> hr : r < npr;  er : yl (oan c) = pl r;  s : ℕ;  hs : s < npr;  es : yl (oan d) = pl s
      --> ⊢ ∑ n ∈ range 9, uA (oan a) (oan b) (oan c) (oan d) n * uR0 p q r s n = ∑ i ∈ range nk, kc i * (kpre (yl (oan a) + yl (oan b)) (yl (oan c) + yl (oan d)) (pal p + pal q) (pal r + pal s) (ka i) 0 * ∑ n ∈ range (yl (oan c) + yl (oan d) + 1), angA (oan a) (oan c) (oan b) (oan d) n * krho (pal p + pal q) (pal r + pal s) (ka i) 0 ^ n)
      have := (hU.1 r hr).1; have := (hU.1 s hs).1
      --> this✝ : pl r < 5;  this : pl s < 5
      simp only [ep, eq, er, es, uR0, mul_ite, mul_zero, mul_sum, uA]; rw [swin0 (by omega), sum_comm]
      refine rs_congr fun n hn => ?_
      --> n : ℕ;  hn : n < pl r + pl s + 1
      --> ⊢ (if (n + pl r + pl s) % 2 = 0 ∧ (n + pl p + pl q) % 2 = 0 then ∑ i ∈ range nk, … * (kc i * uterm (pl p + pl q) (pl r + pl s) (pal p + pal q) (pal r + pal s) (ka i) n) else 0) = ∑ x ∈ range nk, kc x * (kpre (pl p + pl q) (pl r + pl s) (pal p + pal q) (pal r + pal s) (ka x) 0 * (angA (oan a) (oan c) (oan b) (oan d) n * krho (pal p + pal q) (pal r + pal s) (ka x) 0 ^ n))
      split_ifs with h
      --> h : (n + pl r + pl s) % 2 = 0 ∧ (n + pl p + pl q) % 2 = 0
      --> ⊢ ∑ i ∈ range nk, angA (oan a) (oan c) (oan b) (oan d) n * (kc i * uterm (pl p + pl q) (pl r + pl s) (pal p + pal q) (pal r + pal s) (ka i) n) = ∑ x ∈ range nk, kc x * (kpre (pl p + pl q) (pl r + pl s) (pal p + pal q) (pal r + pal s) (ka x) 0 * (angA (oan a) (oan c) (oan b) (oan d) n * krho (pal p + pal q) (pal r + pal s) (ka x) 0 ^ n))
      · simp only [uterm, kpre, krho]; scr
      --> h : ¬((n + pl r + pl s) % 2 = 0 ∧ (n + pl p + pl q) % 2 = 0)
      --> ⊢ 0 = ∑ x ∈ range nk, kc x * (kpre (pl p + pl q) (pl r + pl s) (pal p + pal q) (pal r + pal s) (ka x) 0 * (angA (oan a) (oan c) (oan b) (oan d) n * krho (pal p + pal q) (pal r + pal s) (ka x) 0 ^ n))
      · simp [angA0 hZ (n := n) (L ha) (L hc) (L hb) (L hd) (by omega) (by rwa [ep, eq, er, es])])
  have H := H.cv (g := fun z => (uo a*uo b) z.1*(uo c*uo d) z.2*uK ‖z.1-z.2‖) (w := ug a b c d) (fun z => by
    --> z : Space × Space
    --> ⊢ (uo a * uo b) z.1 * (uo c * uo d) z.2 * uK ‖z.1 - z.2‖ = ∑ p ∈ range npr, uU (osh a) p * ∑ p_1 ∈ range npr, uU (osh b) p_1 * ∑ p_2 ∈ range npr, uU (osh c) p_2 * ∑ p_3 ∈ range npr, uU (osh d) p_3 * ∑ i ∈ range nk, kc i * (pg (oan a) (pal p) z.1 * pg (oan c) (pal p_2) z.2 * (pg (oan b) (pal p_1) z.1 * pg (oan d) (pal p_3) z.2) * kern (ka i) 0 z)
    simp only [Pi.mul_apply, mul_assoc, uo]; simp only [sum_mul]; simp only [uK, mul_sum, kern, zero_mul, add_zero]; scr) rfl
  --> H : HI volume (fun z => (uo a * uo b) z.1 * (uo c * uo d) z.2 * uK ‖z.1 - z.2‖) (ug a b c d)
  exact (integral_prod _ H.i).symm.trans H.e
end
end

-- Module Ci
def Ci.Facts : Prop :=
  ((∀ «k» : ℕ, «k» < (Numerics.«nd») → (∀ «i» : ℕ, «i» < (10 : ℕ) → (((Numerics.«oc» «k» «i») < ((2 : ℕ) * (Numerics.«norb»))) ∧ ((((Numerics.«oc» «k» «i») % (2 : ℕ)) = («i» % (2 : ℕ))) ∧ (∀ «j» : ℕ, «j» < (10 : ℕ) → ((«i» = «j») ∨ (¬((Numerics.«oc» «k» «i») = (Numerics.«oc» «k» «j»))))))))) ∧ ((Numerics.«norb») < (400 : ℕ))) ∧
  True
section
open QM Numerics Finset QM.CI
noncomputable section
def DA (k : ℕ) := (range 10).image (oc k)
lemma dmem0 (k x) : dmem k x = 0 ↔ x ∉ DA k := by simp [dmem, DA]
lemma cnt0 (k l p r q s) : cnt k l p r q s = 0 ↔ ∀ x ∈ DA k, x ≠ p → x ≠ r → x ∈ DA l ∧ x ≠ q ∧ x ≠ s := by
  rw [cnt, sum_eq_zero_iff, DA, forall_mem_image]; /-> ⊢ (∀ i ∈ range 10, (if ¬oc k i = p ∧ ¬oc k i = r ∧ (dmem l (oc k i) = 0 ∨ oc k i = q ∨ oc k i = s) then 1 else 0) = 0) ↔ ∀ ⦃x : ℕ⦄, x ∈ range 10 → oc k x ≠ p → oc k x ≠ r → oc k x ∈ DA l ∧ oc k x ≠ q ∧ oc k x ≠ s -/ simp [dmem0]
variable (hC : Ci.Facts)
include hC
lemma oc_inj {k} (h : k < nd) : Set.InjOn (oc k) (range 10) := fun i hi j hj e => ((hC.1.1 k h i (mem_range.1 hi)).2.2 j (mem_range.1 hj)).resolve_right (not_not.2 e)
lemma DA_sub {k} (h : k < nd) : DA k ⊆ range (2*norb) := image_subset_iff.2 fun i hi => mem_range.2 (hC.1.1 k h i (mem_range.1 hi)).1
lemma DA_card {k} (h : k < nd) : (DA k).card = 10 := card_image_of_injOn (oc_inj hC h)
lemma DA_sum {k} (h : k < nd) (f : ℕ → ℝ) : ∑ j ∈ range 10, f (oc k j) = ∑ p ∈ range (2*norb), if p ∈ DA k then f p else 0 := by
  rw [sum_ite_mem, inter_eq_right.2 (DA_sub hC h), DA, sum_image (oc_inj hC h)]
lemma ddif_eq {k} (h : k < nd) (l p) : ddif k l p = ((DA k).filter fun x => x ∉ DA l ∧ x ≠ p).card := by
  rw [card_filter, DA.eq_1 k, sum_image (oc_inj hC h)]; /-> ⊢ ddif k l p = ∑ x ∈ range 10, if oc k x ∉ DA l ∧ oc k x ≠ p then 1 else 0 -/ simp only [ddif, dmem0]
lemma DA_sec {k} (h : k < nd) : basis (DA k) ∈ sector (2*norb) (·%2) 5 5 := by
  refine basis_mem ⟨DA_sub hC h, DA_card hC h, ?_, ?_⟩ <;>
  · rw [card_filter, DA, sum_image (oc_inj hC h), sum_congr rfl fun i hi => by rw [(hC.1.1 k h i (mem_range.1 hi)).2.1]]; rfl
omit hC in
lemma dotb {M A B} (h : A ⊆ range M) (c : A.card = B.card) : dot M (basis A) (basis B) = if A ⊆ B then 1 else 0 := by
  rw [dot_basis h, basis, Pi.single_apply]; /-> ⊢ (if A = B then 1 else 0) = if A ⊆ B then 1 else 0 -/ exact if_congr ⟨Eq.subset, fun h => eq_of_subset_of_card_le h c.ge⟩ rfl rfl
lemma el_eq {k l} (hk : k < nd) (hl : l < nd) : element (2*norb) (·%2) 0 (fun p q => uh (p/2) (q/2)) (fun p q r s => ug (p/2) (q/2) (r/2) (s/2)) (basis (DA k)) (basis (DA l)) = dele k l := by
  have ph {k} (h : k < nd) (p) : phase p (DA k) = dph k p := by rw [phase, DA, prod_image (oc_inj hC h), dph]
  have ph2 {k p} (h : k < nd) (m : p ∈ DA k) (r) : phase r ((DA k).erase p) = dph k r*if p < r then -1 else 1 := by
    rw [← ph h, phase, phase, ← prod_erase_mul _ _ m]; /-> ⊢ (∏ q ∈ (DA k).erase p, if q < r then -1 else 1) = ((∏ x ∈ (DA k).erase p, if x < r then -1 else 1) * if p < r then -1 else 1) * if p < r then -1 else 1 -/ split_ifs <;> ring
  have z (p r q s) (h : ¬ cnt k l p r q s = 0) : del2 k l p r q s = 0 := by simp [del2, h]
  have G1 (p r) : delr k l p r = ∑ i ∈ range 10, ∑ j ∈ range 10, del2 k l p r (oc l i) (oc l j) := by
    rw [delr]; split_ifs with h
    --> h : cnt k l p r p p = 0
    --> ⊢ (∑ i ∈ range 10, if cnt k l p r (oc l i) (oc l i) = 0 then … else 0) = ∑ i ∈ range 10, ∑ j ∈ range 10, del2 k l p r (oc l i) (oc l j)
    · sc i _h; refine ite_eq_left_iff.2 fun h => (sum_eq_zero fun j _ => z _ _ _ _ ?_).symm; rw [cnt0] at h ⊢; /-> i : ℕ;  _h : i ∈ range 10;  h : ¬∀ x ∈ DA k, x ≠ p → x ≠ r → x ∈ DA l ∧ x ≠ oc l i ∧ x ≠ oc l i;  j : ℕ;  x✝ : j ∈ range 10  ⊢ ¬∀ x ∈ DA k, x ≠ p → x ≠ r → x ∈ DA l ∧ x ≠ oc l i ∧ x ≠ oc l j -/ exact fun H => h fun x a b c => by exact ⟨(H x a b c).1, (H x a b c).2.1, (H x a b c).2.1⟩
    --> h : ¬cnt k l p r p p = 0  ⊢ 0 = ∑ i ∈ range 10, ∑ j ∈ range 10, del2 k l p r (oc l i) (oc l j)
    · refine (sum_eq_zero fun i _ => sum_eq_zero fun j _ => z _ _ _ _ ?_).symm; rw [cnt0] at h ⊢; /-> h : ¬∀ x ∈ DA k, x ≠ p → x ≠ r → x ∈ DA l ∧ x ≠ p ∧ x ≠ p;  i : ℕ;  x✝¹ : i ∈ range 10;  j : ℕ;  x✝ : j ∈ range 10  ⊢ ¬∀ x ∈ DA k, x ≠ p → x ≠ r → x ∈ DA l ∧ x ≠ oc l i ∧ x ≠ oc l j -/ exact fun H => h fun x a b c => by exact ⟨(H x a b c).1, b, b⟩
  have G2 (p) : delp k l p = ∑ j ∈ range 10, del1 k l p (oc l j) + (∑ j ∈ range 10, delr k l p (oc k j))/2 := by
    refine ite_eq_left_iff.2 fun h => ?_
    --> h : ¬ddif k l p ≤ 1
    --> ⊢ 0 = ∑ j ∈ range 10, del1 k l p (oc l j) + (∑ j ∈ range 10, delr k l p (oc k j)) / 2
    have this (r q s : ℕ) : ¬ cnt k l p r q s = 0 := fun H => h (by
      --> r q s : ℕ;  H : cnt k l p r q s = 0  ⊢ ddif k l p ≤ 1
      rw [ddif_eq hC hk]; /-> ⊢ #({x ∈ DA k | x ∉ DA l ∧ x ≠ p}) ≤ 1 -/ exact card_le_card (t := {r}) fun x m => by have  := (cnt0 ..).1 H x; rw [mem_filter] at m; /-> x : ℕ;  m : x ∈ DA k ∧ x ∉ DA l ∧ x ≠ p;  this : x ∈ DA k → x ≠ p → x ≠ r → x ∈ DA l ∧ x ≠ q ∧ x ≠ s  ⊢ x ∈ {r} -/ exact mem_singleton.2 (by_contra fun n => m.2.1 (this m.1 m.2.2 n).1))
    simp [del1, delr, this]
  have G3 : dele k l = ∑ j ∈ range 10, delp k l (oc k j) := ite_eq_left_iff.2 fun h => (sum_eq_zero fun j _ => if_neg fun H => h (by
    --> h : ¬ddif k l 999 ≤ 2;  j : ℕ;  x✝ : j ∈ range 10;  H : ddif k l (oc k j) ≤ 1  ⊢ ddif k l 999 ≤ 2
    rw [ddif_eq hC hk] at H ⊢; exact le_trans (card_le_card fun x m => by rw [mem_filter] at m; rw [mem_insert, mem_filter]; exact (em _).imp_right fun n => ⟨m.1, m.2.1, n⟩) ((card_insert_le (oc k j) _).trans (Nat.succ_le_succ H)))).symm
  rw [G3, DA_sum hC hk, element, zero_mul, zero_add, sum_div, ← sum_add_distrib]; sc p _h
  --> p : ℕ;  _h : p ∈ range (2 * norb)  ⊢ (long)
  by_cases hp : p ∈ DA k; swap; /-> hp : p ∉ DA k  ⊢ (long) -/ simp [ann_basis, hp]
  --> hp : p ∈ DA k  ⊢ (long)
  rw [if_pos hp, G2, DA_sum hC hk, DA_sum hC hl, sum_comm]
  have s1 := (erase_subset p _).trans (DA_sub hC hk)
  --> s1 : (DA k).erase p ⊆ range (2 * norb)  ⊢ (long)
  refine congrArg₂ _ ?_ (congrArg (·/2) ?_)
  --> ⊢ ∑ q ∈ range (2 * norb), (if p % 2 = q % 2 then uh (p / 2) (q / 2) else 0) * ((dot (2 * norb)) ((ann p) (basis (DA k)))) ((ann q) (basis (DA l))) = ∑ p_1 ∈ range (2 * norb), if p_1 ∈ DA l then del1 k l p p_1 else 0
  · sc q _h
    --> q : ℕ;  _h : q ∈ range (2 * norb)  ⊢ … = if q ∈ DA l then del1 k l p q else 0
    by_cases hq : q ∈ DA l; swap; /-> hq : q ∉ DA l -/ simp [ann_basis, hq]
    --> hq : q ∈ DA l
    have e : (DA k).erase p ⊆ (DA l).erase q ↔ cnt k l p p q q = 0 := by rw [cnt0, subset_iff]; refine forall_congr' fun x => ?_; simp only [mem_erase]; generalize (x ∈ DA k) = P; generalize (x ∈ DA l) = Q; clear * -; /-> x : ℕ;  P Q : Prop  ⊢ x ≠ p ∧ P → x ≠ q ∧ Q ↔ P → x ≠ p → x ≠ p → Q ∧ x ≠ q ∧ x ≠ q -/ grind
    simp only [ann_basis, hp, hq, if_true, map_smul, LinearMap.smul_apply, smul_eq_mul]
    --> ⊢ … * (phase q (DA l) * (phase p (DA k) * ((dot (2 * norb)) (basis ((DA k).erase p))) (basis ((DA l).erase q)))) = del1 k l p q
    rw [dotb s1 (by simp [hp, hq, DA_card hC hk, DA_card hC hl]), ph hk, ph hl]; simp only [e, del1, hh]; /-> ⊢ … * (dph l q * (dph k p * if cnt k l p p q q = 0 then 1 else 0)) = if cnt k l p p q q = 0 then (if p % 2 = q % 2 then uh (p / 2) (q / 2) else 0) * (dph k p * dph l q) else 0 -/ split_ifs <;> ring
  --> ⊢ ∑ y ∈ range (2 * norb), ∑ x ∈ range (2 * norb), ∑ s ∈ range (2 * norb), (if p % 2 = x % 2 ∧ y % 2 = s % 2 then ug (p / 2) (x / 2) (y / 2) (s / 2) else 0) * ((dot (2 * norb)) ((ann y) ((ann p) (basis (DA k))))) ((ann s) ((ann x) (basis (DA l)))) = ∑ p_1 ∈ range (2 * norb), if p_1 ∈ DA k then delr k l p p_1 else 0
  sc r _h
  --> r : ℕ;  _h : r ∈ range (2 * norb)
  --> ⊢ ∑ x ∈ range (2 * norb), ∑ s ∈ range (2 * norb), (if p % 2 = x % 2 ∧ r % 2 = s % 2 then ug (p / 2) (x / 2) (r / 2) (s / 2) else 0) * ((dot (2 * norb)) ((ann r) ((ann p) (basis (DA k))))) ((ann s) ((ann x) (basis (DA l)))) = if r ∈ DA k then delr k l p r else 0
  by_cases hr : r ∈ DA k; swap; /-> hr : r ∉ DA k -/ simp [ann_basis, hp, hr]
  --> hr : r ∈ DA k
  rw [if_pos hr, G1, DA_sum hC hl fun q => ∑ j ∈ range 10, del2 k l p r q (oc l j)]; sc q _h
  --> q : ℕ;  _h : q ∈ range (2 * norb)
  --> ⊢ ∑ s ∈ range (2 * norb), (if p % 2 = q % 2 ∧ r % 2 = s % 2 then ug (p / 2) (q / 2) (r / 2) (s / 2) else 0) * … ((ann s) ((ann q) (basis (DA l)))) = if q ∈ DA l then ∑ j ∈ range 10, del2 k l p r q (oc l j) else 0
  by_cases hq : q ∈ DA l; swap; simp [ann_basis, hq]
  --> hq : q ∈ DA l
  rw [if_pos hq, DA_sum hC hl]; sc s _h
  --> s : ℕ;  _h : s ∈ range (2 * norb)  ⊢ … = if s ∈ DA l then del2 k l p r q s else 0
  by_cases hs : s ∈ DA l; swap; /-> hs : s ∉ DA l -/ simp [ann_basis, hq, hs]
  --> hs : s ∈ DA l
  by_cases a : r = p; /-> a : r = p -/ simp [ann_basis, hp, a, del2]
  --> a : ¬r = p
  by_cases b : s = q; /-> b : s = q -/ simp [ann_basis, hq, b, del2]
  --> b : ¬s = q
  have e : ((DA k).erase p).erase r ⊆ ((DA l).erase q).erase s ↔ cnt k l p r q s = 0 := by rw [cnt0, subset_iff]; refine forall_congr' fun x => ?_; simp only [mem_erase]; generalize (x ∈ DA k) = P; generalize (x ∈ DA l) = Q; clear * -; /-> x : ℕ;  P Q : Prop  ⊢ x ≠ r ∧ x ≠ p ∧ P → x ≠ s ∧ x ≠ q ∧ Q ↔ P → x ≠ p → x ≠ r → Q ∧ x ≠ q ∧ x ≠ s -/ grind
  simp only [ann_basis, hp, hq, hr, hs, a, b, mem_erase, ne_eq, not_false_eq_true, true_and, if_true, map_smul, LinearMap.smul_apply, smul_eq_mul, del2]
  --> ⊢ … * (phase q (DA l) * (phase s ((DA l).erase q) * (phase p (DA k) * (phase r ((DA k).erase p) * ((dot (2 * norb)) (basis (((DA k).erase p).erase r))) (basis (((DA l).erase q).erase s)))))) = if cnt k l p r q s = 0 then gg p q r s * (dph2 k p r * dph2 l q s) else 0
  rw [dotb ((erase_subset _ _).trans s1) (by simp [hp, hq, hr, hs, a, b, DA_card hC hk, DA_card hC hl]), ph hk, ph hl, ph2 hk hp, ph2 hl hq]; simp only [e, gg, dph2]; /-> ⊢ … * (dph l q * ((dph l s * if q < s then -1 else 1) * (dph k p * ((dph k r * if p < r then -1 else 1) * if cnt k l p r q s = 0 then 1 else 0)))) = if cnt k l p r q s = 0 then (if p % 2 = q % 2 ∧ r % 2 = s % 2 then ug (p / 2) (q / 2) (r / 2) (s / 2) else 0) * ((dph k p * dph k r * if p < r then -1 else 1) * (dph l q * dph l s * if q < s then -1 else 1)) else 0 -/ split_ifs <;> ring
def Se : Particles 10 := ⟨fun _ => 1, fun x => 0+∑ i, uV ‖x i‖+∑ i, ∑ j ∈ Iio i, uK ‖x i-x j‖, Pauli 5⟩
omit hC in
lemma Se2 (hU : UInt.Facts) : TwoBody Se.potential 0 (fun x => uV ‖x‖) fun y z => uK ‖y-z‖ := ⟨fun _ => rfl, fun _ _ => by rw [norm_sub_rev], uV_w, fun n i j =>
  Weight.sum _ fun k hk => Weight.const_mul (Slow.weight (.of_bounded (by fun_prop) 1 fun x => by have := hU.2.2.2.1 k (mem_range.1 hk); simp; positivity)) _⟩
lemma ci_state (hZ : Baz.Facts) (hU : UInt.Facts) : ∃ ψ, Trial ψ ∧ Pauli 5 ψ ∧ form Se ψ ψ = cie ∧ ∫ x, ψ x*ψ x = cin := by
  have O := CI.SpinOrbitals.interleave (φ := fun _ => uo) fun _ _ => uo_orb hU
  --> O : CI.SpinOrbitals (2 * norb) (fun x => x % 2) fun p => uo (p / 2)
  have S : ∑ k ∈ range nd, dc k • basis (DA k) ∈ sector (2*norb) (·%2) 5 5 := Submodule.sum_mem _ fun k hk => Submodule.smul_mem _ _ (DA_sec hC (mem_range.1 hk))
  refine ⟨_, trial_wave O, pauli_wave, (element_wave (elements_form (S := Se) (fun _ => rfl) (Se2 hU)) O rfl S S).trans ?_, (overlap_wave O rfl S S).trans ?_⟩
  --> ⊢ element (2 * norb) (fun x => x % 2) 0 (fun p q => form₁ (fun x => uV ‖x‖) (uo (p / 2)) (uo (q / 2))) (fun p q r s => ∫ (y : Space) (z : Space), (uo (p / 2) * uo (q / 2)) y * (uo (r / 2) * uo (s / 2)) z * uK ‖y - z‖) (∑ k ∈ range nd, dc k • basis (DA k)) (∑ k ∈ range nd, dc k • basis (DA k)) = cie
  · rw [element_sum]; refine rs_congr fun k hk => ?_; rw [mul_sum]; refine rs_congr fun l hl => ?_
    --> k : ℕ;  hk : k < nd;  l : ℕ;  hl : l < nd
    --> ⊢ dc k * element (2 * norb) (fun x => x % 2) 0 … … (basis (DA k)) (basis (DA l)) * dc l = dc k * (dele k l * dc l)
    rw [mul_assoc, ← el_eq hC hk hl]; refine congrArg (fun t => dc k*(t*dc l)) ?_
    --> ⊢ … = element (2 * norb) (fun x => x % 2) 0 (fun p q => uh (p / 2) (q / 2)) (fun p q r s => ug (p / 2) (q / 2) (r / 2) (s / 2)) (basis (DA k)) (basis (DA l))
    refine congrArg₂ (·+·) (congrArg₂ (·+·) rfl ?_) (congrArg (·/2) ?_) <;> refine rs_congr fun p hp => rs_congr fun q hq => ?_
    --> p : ℕ;  hp : p < 2 * norb;  q : ℕ;  hq : q < 2 * norb
    --> ⊢ (if (fun x => x % 2) p = (fun x => x % 2) q then … p q else 0) * ((dot (2 * norb)) ((ann p) (basis (DA k)))) ((ann q) (basis (DA l))) = (if (fun x => x % 2) p = (fun x => x % 2) q then (fun p q => uh (p / 2) (q / 2)) p q else 0) * ((dot (2 * norb)) ((ann p) (basis (DA k)))) ((ann q) (basis (DA l)))
    · dsimp only; /-> ⊢ (if p % 2 = q % 2 then … else 0) * … = (if p % 2 = q % 2 then uh (p / 2) (q / 2) else 0) * … -/ rw [uo_h hU (by omega) (by omega)]
    --> p : ℕ;  hp : p < 2 * norb;  q : ℕ;  hq : q < 2 * norb  ⊢ (long)
    · refine rs_congr fun r hr => rs_congr fun s hs => ?_; dsimp only; /-> r : ℕ;  hr : r < 2 * norb;  s : ℕ;  hs : s < 2 * norb  ⊢ (if p % 2 = q % 2 ∧ r % 2 = s % 2 then … else 0) * ((dot (2 * norb)) ((ann r) ((ann p) (basis (DA k))))) ((ann s) ((ann q) (basis (DA l)))) = (if p % 2 = q % 2 ∧ r % 2 = s % 2 then ug (p / 2) (q / 2) (r / 2) (s / 2) else 0) * ((dot (2 * norb)) ((ann r) ((ann p) (basis (DA k))))) ((ann s) ((ann q) (basis (DA l)))) -/ rw [uo_g hZ hU (by omega) (by omega) (by omega) (by omega)]
  --> ⊢ ((dot (2 * norb)) (∑ k ∈ range nd, dc k • basis (DA k))) (∑ k ∈ range nd, dc k • basis (DA k)) = cin
  · rw [LinearMap.map_sum₂]; refine rs_congr fun k hk => ?_; rw [map_sum, mul_sum]; refine rs_congr fun l hl => ?_
    --> k : ℕ;  hk : k < nd;  l : ℕ;  hl : l < nd
    --> ⊢ ((dot (2 * norb)) (dc k • basis (DA k))) (dc l • basis (DA l)) = dc k * if ddif k l 999 = 0 then dc l else 0
    have e : ddif k l 999 = 0 ↔ DA k ⊆ DA l := by
      rw [ddif_eq hC hk, card_eq_zero, filter_eq_empty_iff, subset_iff]; refine forall₂_congr fun x m => ?_
      --> x : ℕ;  m : x ∈ DA k  ⊢ ¬(x ∉ DA l ∧ x ≠ 999) ↔ x ∈ DA l
      have := mem_range.1 (DA_sub hC hk m); have := hC.1.2; /-> this✝ : x < 2 * norb;  this : norb < 400 -/ simp [show x ≠ 999 by omega]
    simp [dotb (B := DA l) (DA_sub hC hk) (by rw [DA_card hC hk, DA_card hC hl]), e, mul_comm (dc l)]
end
end

-- Module Upper
def Upper.Facts : Prop :=
  (((Numerics.«kg» (0 : ℕ)) = (0 : ℝ)) ∧ (((Numerics.«kg» (8000 : ℕ)) = (0 : ℝ)) ∧ (((Numerics.«ka» (0 : ℕ)) = (0 : ℝ)) ∧ ((0 : ℕ) < (Numerics.«nk»))))) ∧
  (∀ «i» : ℕ, «i» < (8000 : ℕ) → ((-(Numerics.«kc» (0 : ℕ))) ≤ ((Numerics.«kP» (Numerics.«kg» «i») (Numerics.«kg» («i» + (1 : ℕ))) (0 : ℕ)) + (∑ «k» ∈ Finset.range (3 : ℕ), (min (0 : ℝ) (Numerics.«kP» (Numerics.«kg» «i») (Numerics.«kg» («i» + (1 : ℕ))) («k» + (1 : ℕ)))))))) ∧
  True
section
open QM Numerics Finset Real
lemma upper (hZ : Baz.Facts) (hU : UInt.Facts) (hC : Ci.Facts) (hK : Upper.Facts) {E : ℝ} (E1 : E ≤ -128) (E2 : -500 ≤ E) (h : cie < 0.999999*E*cin) : quantity < 13*E := by
  obtain ⟨φ, t, p, e, n⟩ := ci_state hC hZ hU
  --> φ : (Fin 10 → Space) → ℝ;  t : Trial φ;  p : Pauli 5 φ;  e : form Se φ φ = cie
  --> n : ∫ (x : Fin 10 → Space), φ x * φ x = cin
  by_contra N
  --> N : ¬quantity < 13 * E  ⊢ False
  have W := (Se2 hU).weight
  --> W : Weight Se.potential
  have K {r : ℝ} (h : 0 < r) : 0 ≤ 1e-8/r^2 + -0.999999/r + uK r := by
    have := Minorant.le (g := kg) (n := 3) ((minorant_poles 1e-8 (-0.999999) (by norm_num)).add (.sum (J := nk-1) fun j hj => minorant_gaussian (kc (j+1)) (hU.2.2.2.1 (j+1) (by omega)))) hK.2.1 (by norm_num) hK.1.1.ge h (hK.1.1.le.trans h.le) (.inl hK.1.2.1)
    --> this : -kc 0 ≤ 1e-8 / r ^ 2 + -0.999999 / r + ∑ j ∈ range (nk - 1), kc (j + 1) * rexp (-ka (j + 1) * r ^ 2)
    rw [uK, ← Nat.sub_add_cancel hK.1.2.2.2, sum_range_succ', hK.1.2.2.1, neg_zero, zero_mul, exp_zero]; /-> ⊢ 0 ≤ 1e-8 / r ^ 2 + -0.999999 / r + (∑ k ∈ range (nk - Nat.succ 0), kc (k + 1) * rexp (-ka (k + 1) * r ^ 2) + kc 0 * 1) -/ linarith
  refine h.not_ge ?_
  --> ⊢ 0.999999 * E * cin ≤ cie
  simp only [← e, ← n, ← sq, form_self]
  --> ⊢ 0.999999 * E * ∫ (x : Fin 10 → Space), φ x ^ 2 ≤ Se.energy φ
  refine AtLeast.admits (S := Se) (fun ψ hψ hP => ?_) W ((smoothable_pauli 5).admits t p)
  --> ψ : (Fin 10 → Space) → ℝ;  hψ : Test ψ;  hP : Se.Allowed ψ
  --> ⊢ 0.999999 * E * ∫ (x : Fin 10 → Space), ψ x ^ 2 ≤ Se.energy ψ
  have C := not_lt.1 (mt (cut hψ.trial hP E1 E2) N)
  --> C : E * ∫ (x : Config 10), ψ x ^ 2 ≤ Ne1.energy ψ + 984.5 * ∫ (x : Config 10), (∑ i, wall ‖x i‖) * ψ x ^ 2
  have r2 : Rapid fun x => ψ x^2 := by fun_prop
  have V := (((HI.of (Ne1_w.mul_rapid r2).integrable).add ((HI.of (f := fun x : Config 10 => (∑ i, wall ‖x i‖)*ψ x^2) (by fun_prop)).mul 984.5)).mul 0.999999).le
    ((HI.of (W.mul_rapid r2).integrable).add ((HI.sum univ fun i _ => HI.sum (Iio i) fun j _ => HI.of (f := fun x : Config 10 => 1/‖x i-x j‖^2*ψ x^2) (by fun_prop)).mul 1e-8)) (by
      --> ⊢ ∀ᵐ (x : Fin 10 → Space), 0.999999 * (Ne1.potential x * ψ x ^ 2 + 984.5 * ((∑ i, wall ‖x i‖) * ψ x ^ 2)) ≤ Se.potential x * ψ x ^ 2 + 1e-8 * ∑ i, ∑ i_1 < i, 1 / ‖x i - x i_1‖ ^ 2 * ψ x ^ 2
      filter_upwards [ae_distinct] with x hx
      --> x : Fin 10 → Space;  hx : ∀ (i j : Fin 10), i ≠ j → x i ≠ x j
      have := sum_nonneg fun i (_ : i ∈ univ) => sum_nonneg fun j (hj : j ∈ Iio i) => K (norm_sub_pos_iff.2 (hx i j (mem_Iio.1 hj).ne'))
      --> this : 0 ≤ ∑ i, ∑ i_1 < i, (1e-8 / ‖x i - x i_1‖ ^ 2 + -0.999999 / ‖x i - x i_1‖ + uK ‖x i - x i_1‖)
      simp only [Ne1_pot, Se, uV, div_eq_mul_inv, one_mul, sum_add_distrib, sum_sub_distrib, ← mul_sum, ← sum_mul] at this ⊢
      --> this : 0 ≤ 1e-8 * ∑ i, ∑ i_1 < i, (‖x i - x i_1‖ ^ 2)⁻¹ + -0.999999 * ∑ i, ∑ i_1 < i, ‖x i - x i_1‖⁻¹ + ∑ x_1, ∑ x_2 < x_1, uK ‖x x_1 - x x_2‖
      --> ⊢ 0.999999 * ((∑ x_1, ∑ x_2 < x_1, ‖x x_1 - x x_2‖⁻¹ - 10 * ∑ i, ‖x i‖⁻¹) * ψ x ^ 2 + …) ≤ (0 + 0.999999 * (984.5 * ∑ i, wall ‖x i‖ - 10 * ∑ i, ‖x i‖⁻¹) + ∑ i, ∑ j < i, uK ‖x i - x j‖) * ψ x ^ 2 + 1e-8 * ((∑ i, ∑ i_1 < i, (‖x i - x i_1‖ ^ 2)⁻¹) * ψ x ^ 2)
      linarith [mul_nonneg this (sq_nonneg (ψ x))])
  --> V : 0.999999 * ((∫ (x : Fin 10 → Space), Ne1.potential x * ψ x ^ 2) + 984.5 * ∫ (x : Config 10), (∑ i, wall ‖x i‖) * ψ x ^ 2 ∂volume) ≤ (∫ (x : Config 10), Se.potential x * ψ x ^ 2) + 1e-8 * ∑ i, ∑ i_1 < i, ∫ (x : Config 10), 1 / ‖x i - x i_1‖ ^ 2 * ψ x ^ 2 ∂volume
  have g (i) : 0 ≤ ∫ x, gradSqOf i ψ x := by unfold gradSqOf; /-> ⊢ 0 ≤ ∫ (x : Config 10), ∑ k, pd (unitOf i k) ψ x ^ 2 -/ positivity
  have H : ∑ i, ∑ j ∈ Iio i, ∫ x, 1/‖x i-x j‖^2*ψ x^2 ≤ 50*∑ i, ∫ x, gradSqOf i ψ x := by
    rw [mul_sum]; refine sum_le_sum fun i _ => (sum_le_sum fun j hj => hardy_pair hψ (mem_Iio.1 hj).ne').trans ?_
    --> i : Fin 10;  x✝ : i ∈ univ
    --> ⊢ ∑ i_1 < i, 4 * ∫ (x : Config 10), gradSqOf i ψ x ≤ 50 * ∫ (x : Config 10), gradSqOf i ψ x
    have : (i.val:ℝ) < 10 := by exact_mod_cast i.2
    rw [sum_const, Fin.card_Iio, nsmul_eq_mul]; /-> ⊢ ↑↑i * (4 * ∫ (x : Config 10), gradSqOf i ψ x) ≤ 50 * ∫ (x : Config 10), gradSqOf i ψ x -/ nlinarith [g i]
  rw [energy_eq Ne1_w hψ.trial] at C; rw [energy_eq W hψ.trial]
  --> C : E * ∫ (x : Config 10), ψ x ^ 2 ≤ (∑ i, (∫ (x : Config 10), gradSqOf i ψ x) / (2 * Ne1.mass i) + ∫ (x : Fin 10 → Space), Ne1.potential x * ψ x ^ 2) + …
  --> ⊢ … ≤ ∑ i, (∫ (x : Config 10), gradSqOf i ψ x) / (2 * Se.mass i) + ∫ (x : Fin 10 → Space), Se.potential x * ψ x ^ 2
  simp only [show ∀ i, Ne1.mass i = 1 from fun _ => rfl, show ∀ i, Se.mass i = 1 from fun _ => rfl, ← sum_div] at C ⊢; /-> C : E * ∫ (x : Config 10), ψ x ^ 2 ≤ ((∑ i, ∫ (x : Config 10), gradSqOf i ψ x) / (2 * 1) + …) + …  ⊢ … ≤ (∑ i, ∫ (x : Config 10), gradSqOf i ψ x) / (2 * 1) + … -/ linarith
end

-- Module Main
def Main.Facts : Prop :=
  ((-(1686.787925 : ℝ)) ≤ Numerics.«elow») ∧
  (Numerics.«cie» < (((0.999999 : ℝ) * ((-(1673.503373 : ℝ)) / (13 : ℝ))) * Numerics.«cin»)) ∧
  True
theorem Facts.Base (h : _root_.Facts) : Base.Facts :=
  ⟨h.1, trivial⟩
theorem Facts.Tens (h : _root_.Facts) : Tens.Facts := …  -- left out, as it's much like another proof
theorem Facts.Sos (h : _root_.Facts) : Sos.Facts :=
  ⟨h.2.2.2.2.2.2.2.2.1, h.2.2.2.2.2.2.2.2.2.1, h.2.2.2.2.2.2.2.2.2.2.1, trivial⟩
theorem Facts.Baz (h : _root_.Facts) : Baz.Facts := …  -- left out, as it's much like another proof
theorem Facts.Grid (h : _root_.Facts) : Grid.Facts := …  -- left out, as it's much like another proof
theorem Facts.One (h : _root_.Facts) : One.Facts := …  -- left out, as it's much like another proof
theorem Facts.Lower (h : _root_.Facts) : Lower.Facts := …  -- left out, as it's much like another proof
theorem Facts.UInt (h : _root_.Facts) : UInt.Facts :=
  ⟨h.2.2.2.2.2.2.2.2.2.2.2.2.2.2.2.2.2.2.2.2.2.2.2.2.2.2.2.2.2.1, h.2.2.2.2.2.2.2.2.2.2.2.2.2.2.2.2.2.2.2.2.2.2.2.2.2.2.2.2.2.2.1, h.2.2.2.2.2.2.2.2.2.2.2.2.2.2.2.2.2.2.2.2.2.2.2.2.2.2.2.2.2.2.2.1, h.2.2.2.2.2.2.2.2.2.2.2.2.2.2.2.2.2.2.2.2.2.2.2.2.2.2.2.2.2.2.2.2.1, trivial⟩
theorem Facts.Ci (h : _root_.Facts) : Ci.Facts :=
  ⟨h.2.2.2.2.2.2.2.2.2.2.2.2.2.2.2.2.2.2.2.2.2.2.2.2.2.2.2.2.2.2.2.2.2.1, trivial⟩
theorem Facts.Upper (h : _root_.Facts) : Upper.Facts :=
  ⟨h.2.2.2.2.2.2.2.2.2.2.2.2.2.2.2.2.2.2.2.2.2.2.2.2.2.2.2.2.2.2.2.2.2.2.1, h.2.2.2.2.2.2.2.2.2.2.2.2.2.2.2.2.2.2.2.2.2.2.2.2.2.2.2.2.2.2.2.2.2.2.2.1, trivial⟩
theorem Facts.Main (h : _root_.Facts) : Main.Facts := …  -- left out, as it's much like another proof
section
theorem main : Facts → Claim (-1686.787925) ∧ ¬Claim (-1673.503373) := fun h =>
  ⟨le_trans (by linarith [h.Main.1]) (lower h.Base h.Tens h.Sos h.Baz h.Grid h.One h.Lower),
   not_le.2 (lt_of_lt_of_le (upper h.Baz h.UInt h.Ci h.Upper (E := -1673.503373/13) (by norm_num) (by norm_num) (by linarith [h.Main.2.1])) (by norm_num))⟩
end
```
